# Energy of the molecule C₄H₁₀O (SMILES CCCOC): bounds proved in Lean

## Problem

I want rigorous lower and upper bounds on the ground-state energy of the molecule C₄H₁₀O (SMILES CCCOC), in hartree. It has 42 electrons, whose total spin is free. The Hamiltonian is the nonrelativistic Coulomb one, with fixed point nuclei, and the energy includes their repulsion. The Lean file below gives their positions in bohr.

## Result

The exact value is between -241.9566 and -232.1932. The bounds differ by 4% of the size of the lower one.

## The claim in Lean 4

```lean
import Mathlib

open MeasureTheory

abbrev Space := EuclideanSpace ℝ (Fin 3)

/-- `N` quantum particles: their masses, their potential energy, and a condition on their wave function. -/
structure Particles (N : ℕ) where
  mass : Fin N → ℝ
  potential : (Fin N → Space) → ℝ
  Allowed : ((Fin N → Space) → ℝ) → Prop

def Particles.IsState {N : ℕ} (S : Particles N) (ψ : (Fin N → Space) → ℝ) : Prop :=
  ContDiff ℝ (⊤ : ℕ∞) ψ ∧ HasCompactSupport ψ ∧ S.Allowed ψ ∧ ∫ x, ψ x ^ 2 = 1

noncomputable def kinetic {N : ℕ} (mass : Fin N → ℝ) (ψ : (Fin N → Space) → ℝ)
    (x : Fin N → Space) : ℝ :=
  ∑ i, ∑ k, fderiv ℝ ψ x (Pi.single i (EuclideanSpace.single k 1)) ^ 2 / (2 * mass i)

noncomputable def Particles.energy {N : ℕ} (S : Particles N) (ψ : (Fin N → Space) → ℝ) : ℝ :=
  ∫ x, (kinetic S.mass ψ x + S.potential x * ψ x ^ 2)

noncomputable def Particles.groundEnergy {N : ℕ} (S : Particles N) : ℝ :=
  sInf (S.energy '' {ψ | S.IsState ψ})

/-- The Pauli principle for electrons, of which the first `up` have spin up and the rest spin down. -/
def Pauli {N : ℕ} (up : ℕ) (ψ : (Fin N → Space) → ℝ) : Prop :=
  ∀ i j : Fin N, i ≠ j → (i.val < up ↔ j.val < up) → ∀ x, ψ (x ∘ Equiv.swap i j) = -ψ x

/-- The Coulomb energy of electrons at `x`, among nuclei given as (charge, position). -/
noncomputable def coulomb {N : ℕ} (nuclei : List (ℝ × Space)) (x : Fin N → Space) : ℝ :=
  ∑ i, ((∑ j ∈ Finset.Iio i, 1 / ‖x i - x j‖) - (nuclei.map fun n => n.1 / ‖x i - n.2‖).sum)

/-- The Coulomb repulsion of the nuclei, with each pair counted once. -/
noncomputable def nuclearRepulsion : List (ℝ × Space) → ℝ
  | [] => 0
  | n :: rest => (rest.map fun m => n.1 * m.1 / ‖n.2 - m.2‖).sum + nuclearRepulsion rest

/-- `N` electrons, `up` of them with spin up, among fixed nuclei. -/
noncomputable def molecule (N up : ℕ) (nuclei : List (ℝ × Space)) : Particles N where
  mass _ := 1
  potential x := coulomb nuclei x + nuclearRepulsion nuclei
  Allowed := Pauli up

/-- The same particles, with a further condition on their wave function. -/
def Particles.restrict {N : ℕ} (S : Particles N) (P : ((Fin N → Space) → ℝ) → Prop) : Particles N :=
  { S with Allowed := fun ψ => S.Allowed ψ ∧ P ψ }

/-- The same particles, with `V` added to their potential energy. -/
def Particles.perturb {N : ℕ} (S : Particles N) (V : (Fin N → Space) → ℝ) : Particles N :=
  { S with potential := fun x => S.potential x + V x }

/-- The energy levels, by the min-max principle. They are counted from 0, with multiplicity. -/
noncomputable def Particles.level {N : ℕ} (S : Particles N) (k : ℕ) : ℝ :=
  sInf {E | ∃ ψ : Fin (k + 1) → (Fin N → Space) → ℝ, ∀ c : Fin (k + 1) → ℝ, ∑ a, c a ^ 2 = 1 →
    S.IsState (∑ a, c a • ψ a) ∧ S.energy (∑ a, c a • ψ a) ≤ E}

noncomputable def mean {N : ℕ} (f ψ : (Fin N → Space) → ℝ) : ℝ :=
  ∫ x, f x * ψ x ^ 2

/-- The value of `A` in the ground state, or its least value if there are several: the lower limit of
`A ψ` as the energy of `ψ` tends to the lowest. -/
noncomputable def Particles.groundValue {N : ℕ} (S : Particles N) (A : ((Fin N → Space) → ℝ) → ℝ) : ℝ :=
  sSup {a | ∃ ε > 0, ∀ ψ, S.IsState ψ → S.energy ψ ≤ S.groundEnergy + ε → a ≤ A ψ}

noncomputable def nuclei : List (ℝ × Space) :=
  [(6, !₂[-0.003, -0.549, -4.657]), (6, !₂[0.005, 1.029, -2.251]), (6, !₂[0.001, -0.624, 0.107]),
   (8, !₂[-0.007, 0.948, 2.259]), (6, !₂[0.002, -0.406, 4.535]), (1, !₂[-1.677, -1.74, -4.737]),
   (1, !₂[1.657, -1.76, -4.734]), (1, !₂[0.006, 0.671, -6.31]), (1, !₂[1.674, 2.238, -2.198]),
   (1, !₂[-1.655, 2.249, -2.194]), (1, !₂[1.686, -1.85, 0.129]), (1, !₂[-1.678, -1.857, 0.119]),
   (1, !₂[-0.008, 0.984, 6.05]), (1, !₂[-1.674, -1.619, 4.701]), (1, !₂[1.694, -1.595, 4.7])]

noncomputable def quantity : ℝ :=
  (molecule 42 21 nuclei).groundEnergy

def Claim (bound : ℝ) : Prop :=
  bound ≤ quantity
```

## Numerical facts

These assertions were checked in ball arithmetic. The proof assumes them, as the proposition `Facts` about exact real numbers, with their definitions in the namespace `Numerics`. A body of `...` stands for an array in the certificate.

```python
# The finite facts behind Solution.lean. Every basis function is a Gaussian exp(-s |x - z|^2).
bits = 116
PI = pi

# ---- The nuclei ----
def Zc(a: Nat) -> Real:
    return 8 if a == 3 else (6 if a < 5 else 1)
@table(15, 3)
def Rn(a: Nat, d: Nat) -> Real:
    return ((-0.003 if d == 0 else (-0.549 if d == 1 else -4.657)) if a == 0 else
        (0.005 if d == 0 else (1.029 if d == 1 else -2.251)) if a == 1 else
        (0.001 if d == 0 else (-0.624 if d == 1 else 0.107)) if a == 2 else
        (-0.007 if d == 0 else (0.948 if d == 1 else 2.259)) if a == 3 else
        (0.002 if d == 0 else (-0.406 if d == 1 else 4.535)) if a == 4 else
        (-1.677 if d == 0 else (-1.74 if d == 1 else -4.737)) if a == 5 else
        (1.657 if d == 0 else (-1.76 if d == 1 else -4.734)) if a == 6 else
        (0.006 if d == 0 else (0.671 if d == 1 else -6.31)) if a == 7 else
        (1.674 if d == 0 else (2.238 if d == 1 else -2.198)) if a == 8 else
        (-1.655 if d == 0 else (2.249 if d == 1 else -2.194)) if a == 9 else
        (1.686 if d == 0 else (-1.85 if d == 1 else 0.129)) if a == 10 else
        (-1.678 if d == 0 else (-1.857 if d == 1 else 0.119)) if a == 11 else
        (-0.008 if d == 0 else (0.984 if d == 1 else 6.05)) if a == 12 else
        (-1.674 if d == 0 else (-1.619 if d == 1 else 4.701)) if a == 13 else
        (1.694 if d == 0 else (-1.595 if d == 1 else 4.7)))
def dnn(a: Nat, b: Nat) -> Real:
    return (Rn(a, 0) - Rn(b, 0)) ** 2 + (Rn(a, 1) - Rn(b, 1)) ** 2 + (Rn(a, 2) - Rn(b, 2)) ** 2
Enn = sum(Zc(b) * Zc(a) / sqrt(dnn(b, a)) for a in range(15) for b in range(a))
def vol(a: Real) -> Real:
    u = PI / a
    return u * sqrt(u)
def ovn(a: Real, b: Real, d: Real) -> Real:
    u = a + b
    return vol(u) * exp(-(a * b / u) * d)
def kfac(a: Real, b: Real, d: Real) -> Real:
    return a * b / (a + b) * (3 - 2 * (a * b / (a + b)) * d)
def fl(x: Real, n: Nat, step: Nat) -> Nat:
    return n if step == 0 else fl(x, n + step if n + step < x else n, step // 2)
def w2(p: Nat, q: Nat) -> Real:
    return real(1) if q == p else real(2)

# ---- The Gaussians of the lower bound. The first nV make up the potential, and the next nP the trial orbitals. ----
def size(i: Nat) -> Nat: ...
def par(i: Nat) -> Real: ...
nN = size(0)
nV = size(1)
nP = size(2)
nF = size(3)
nW = size(4)
nL = size(5)
nY = size(6)
nM = size(7)
nD = size(8)
nG = size(9)
nU = size(10)
nR = size(11)
mxS = size(12)
mxR = size(13)
nE = nN + nP
nK = nM + nM + nP + nD
del1 = par(0)
del2 = par(1)
eta = par(2)
nuu = par(3)
eps = par(4)
kap = par(5)
kap2 = par(6)
alp = 1 - eps - 336 * eta
def sx(k: Nat) -> Real: ...
def atm(k: Nat) -> Nat: ...
def zd(k: Nat, d: Nat) -> Real: ...
@table(nN, 3)
def zz(k: Nat, d: Nat) -> Real:
    return Rn(atm(k), d) if k < nV else zd(k, d)
def dd(k: Nat, l: Nat) -> Real:
    return (zz(k, 0) - zz(l, 0)) ** 2 + (zz(k, 1) - zz(l, 1)) ** 2 + (zz(k, 2) - zz(l, 2)) ** 2
def tk(k: Nat) -> Real: ...
def om(k: Nat) -> Real: ...
def vc(p: Nat) -> Real: ...
def ty(j: Nat) -> Real: ...
def cy(j: Nat) -> Real: ...
def cc(k: Nat) -> Real: ...
assert nV + nP <= nF and nF <= nN #sz
assert 0 < eta and 0 < kap and 0 < kap2 and 0 < alp and 0 <= del2 #pr
assert all(0 < sx(k) for k in range(nN)) #sx
assert all(0 <= cc(k) for k in range(nN)) #cc
assert all(atm(k) < 15 for k in range(nV)) #atm
assert all(0 < tk(k) and 0 <= om(k) for k in range(nW + nL)) #tk
assert all(0 <= ty(j) for j in range(nY)) #ty

# ---- Sums of Gaussians below and above 1/r, and above 1/q ----
def lex(c: Real, t: Real, m: Real, q: Real) -> Real:
    return min(c * exp(-t * q), c * (exp(-t * m) * (1 - t * (q - m))))
def lnv(c: Real, m: Real, q: Real) -> Real:
    return min(c * (1 / q), c * (1 / m * (1 - 1 / m * (q - m))))
def lrt(c: Real, m: Real, q: Real) -> Real:
    return min(c * (1 / sqrt(q)), c * (1 / sqrt(m) * (1 - 1 / (2 * m) * (q - m))))
def grid(a: Real, i: Nat) -> Real:
    return a * exp(i / 200)
def g1(m: Real, q: Real) -> Real:
    return sum(lex(-om(k), tk(k), m, q) for k in range(nW + nL)) + lrt(1, m, q) + del1
def g2(a: Nat, m: Real, q: Real) -> Real:
    return sum(lex(om(k), tk(k), m, q) for k in range(nW)) + sum(lex(vc(p), sx(p), m, q) if atm(p) == a else 0 for p in range(nV)) + lrt(-1, m, q) + lnv(eta, m, q) + del2
def g3(m: Real, q: Real) -> Real:
    return sum(lex(cy(j), ty(j), m, q) for j in range(nY)) + lnv(-1, m, q) + cy(nY)
def h1(q: Real) -> Real:
    return sum(min(0, -om(k) * exp(-tk(k) * q)) for k in range(nW + nL)) + min(0, 1 * (1 / sqrt(q))) + del1
def h2(a: Nat, q: Real) -> Real:
    return sum(min(0, om(k) * exp(-tk(k) * q)) for k in range(nW)) + sum(min(0, vc(p) * exp(-sx(p) * q)) if atm(p) == a else 0 for p in range(nV)) + min(0, -1 * (1 / sqrt(q))) + min(0, eta * (1 / q)) + del2
def h3(q: Real) -> Real:
    return sum(min(0, cy(j) * exp(-ty(j) * q)) for j in range(nY)) + min(0, -1 * (1 / q)) + cy(nY)
nQ = size(14)
qa = (1 / 100) ** 2
qb = eta ** 2
assert 0 < nQ #nQ
assert sum(om(k) for k in range(nW + nL)) <= 100 and 0 <= del1 and 0 <= h1(grid(qa, nQ)) and all(0 <= g1((grid(qa, i) + grid(qa, i + 1)) / 2, grid(qa, i)) and 0 <= g1((grid(qa, i) + grid(qa, i + 1)) / 2, grid(qa, i + 1)) for i in range(nQ)) #k1
assert all(0 <= sum(min(vc(p), vc(p) * exp(-sx(p) * qb)) if atm(p) == a else 0 for p in range(nV)) and 0 <= h2(a, grid(qb, nQ)) and all(0 <= g2(a, (grid(qb, i) + grid(qb, i + 1)) / 2, grid(qb, i)) and 0 <= g2(a, (grid(qb, i) + grid(qb, i + 1)) / 2, grid(qb, i + 1)) for i in range(nQ)) for a in range(15)) #k2
assert 0 <= h3(grid(kap, nQ)) and all(0 <= g3((grid(kap, i) + grid(kap, i + 1)) / 2, grid(kap, i)) and 0 <= g3((grid(kap, i) + grid(kap, i + 1)) / 2, grid(kap, i + 1)) for i in range(nQ)) #k3

# ---- Onsager's inequality for the nW widest parts of the repulsion ----
def qd(k: Nat, p: Nat) -> Real: ...
@table(nW, nV)
def qq(k: Nat, p: Nat) -> Real:
    return qd(k, p) if sx(p) < 2 * tk(k) else 0
@table(nW, nV)
def sq2(k: Nat, p: Nat) -> Real:
    return 2 * tk(k) * sx(p) / (2 * tk(k) - sx(p)) if sx(p) < 2 * tk(k) else 1
def vq(k: Nat, p: Nat) -> Real:
    return qq(k, p) * vol(2 * tk(k) + sq2(k, p)) / vol(2 * tk(k) + 2 * tk(k))
def eref(k: Nat) -> Real:
    return (sum(Zc(a) * ovn(2 * tk(k), 2 * tk(k), dnn(a, b)) * Zc(b) for a in range(15) for b in range(15))
        + 2 * sum(Zc(a) * ovn(2 * tk(k), sq2(k, p), dnn(a, atm(p))) * qq(k, p) for a in range(15) for p in range(nV))
        + sum(qq(k, p) * ovn(sq2(k, p), sq2(k, q), dnn(atm(p), atm(q))) * qq(k, q) for p in range(nV) for q in range(nV))) / vol(2 * tk(k) + 2 * tk(k))
@table(nV)
def vv(p: Nat) -> Real:
    return sum(om(k) * vq(k, p) for k in range(nW)) - Zc(atm(p)) * vc(p)
E0 = Enn - 861 * del1 - 1764 * del2 - sum(om(k) * (42 + eref(k)) for k in range(nW)) / 2

# ---- Two inequalities for sums of Gaussians, checked on trees of boxes ----
@table(2, nN)
def cf(w: Nat, k: Nat) -> Real:
    return cc(k) + (vv(k) if k < nV else 0) if w == 0 else -(cc(k) / sx(k))
def c0(w: Nat) -> Real:
    return nuu if w == 0 else eps
def nT(w: Nat) -> Nat: ...
def blo(w: Nat, i: Nat, d: Nat) -> Real: ...
def bhi(w: Nat, i: Nat, d: Nat) -> Real: ...
def bch(w: Nat, i: Nat) -> Nat: ...
def bax(w: Nat, i: Nat) -> Nat: ...
def bm(w: Nat, i: Nat) -> Nat: ...
def bn(w: Nat, i: Nat) -> Nat: ...
def bneg(w: Nat, i: Nat) -> Nat: ...
def bpos(w: Nat, i: Nat) -> Nat: ...
def bof(w: Nat, i: Nat) -> Nat: ...
def bstep(i: Nat) -> Nat: ...
@table(size(15))
def blist(i: Nat) -> Nat:
    return 0 if i == 0 else (blist(i - 1) + bstep(i - 1)) % 4096
def bix(w: Nat, i: Nat, t: Nat) -> Nat:
    return blist(bof(w, i) + t)
def vtn(c: Real, s: Real, h: Real, d: Real) -> Real:
    y = s * h * (abs(d) + h / 2)
    return exp(s * (h ** 2 / 4 - d ** 2)) if c < 0 else exp(y - s * d ** 2) * max(0, 1 - y)
def fan(u: Real, w: Nat, b: Nat, k: Nat) -> Real:
    return u * exp(-sx(k) * sum(max(0, max(blo(w, b, d) - zz(k, d), zz(k, d) - bhi(w, b, d))) ** 2 for d in range(3))) if u < 0 else 0
def leaf(w: Nat, b: Nat) -> Nat:
    base = 281474976710656 * (c0(w) + sum(fan(cf(w, k) * (1 - real(sum(1 if bix(w, b, t) == k else 0 for t in range(bn(w, b))))), w, b, k) for k in range(nN)))
    @table(3, bm(w, b) + 1, bn(w, b))
    def u(d: Nat, j: Nat, t: Nat) -> Real:
        h = (bhi(w, b, d) - blo(w, b, d)) / bm(w, b)
        return (abs(cf(w, bix(w, b, t))) * 65536 if d == 0 else 65536) * vtn(cf(w, bix(w, b, t)), sx(bix(w, b, t)), h, blo(w, b, d) + j * h - zz(bix(w, b, t), d))
    @table(bn(w, b))
    def neg(t: Nat) -> Nat:
        return 1 if cf(w, bix(w, b, t)) < 0 else 0
    @table(3, bm(w, b) + 1, bn(w, b))
    def q(d: Nat, j: Nat, t: Nat) -> Nat:
        x = u(d, j, t) + 0.000001 if neg(t) == 1 else u(d, j, t) - 0.000001
        return fl(x, 0, 128 if x < 255.5 else (65536 if x < 131071.5 else 1073741824)) + neg(t)
    @table(bm(w, b) + 1, bm(w, b) + 1, bn(w, b))
    def up(i: Nat, j: Nat, t: Nat) -> Nat:
        return (1 - neg(t)) * q(0, i, t) * q(1, j, t)
    @table(bm(w, b) + 1, bm(w, b) + 1, bn(w, b))
    def un(i: Nat, j: Nat, t: Nat) -> Nat:
        return neg(t) * q(0, i, t) * q(1, j, t)
    return 1 if 0 < bm(w, b) and all(bix(w, b, t) < nN and (t < bneg(w, b) or neg(t) == 0) and (t < bpos(w, b) or neg(t) == 1) for t in range(bn(w, b))) and bneg(w, b) <= bn(w, b) and bpos(w, b) <= bn(w, b) and all(u(d, j, t) <= q(d, j, t) if neg(t) == 1 else (q(d, j, t) == 0 or q(d, j, t) <= u(d, j, t)) for d in range(3) for j in range(bm(w, b) + 1) for t in range(bn(w, b))) and all(real(sum(un(i, j, t) * q(2, l, t) for t in range(bneg(w, b)))) - real(sum(up(i, j, t) * q(2, l, t) for t in range(bpos(w, b)))) <= base for i in range(bm(w, b) + 1) for j in range(bm(w, b) + 1) for l in range(bm(w, b) + 1)) else 0
assert all(0 < nT(w) and all(blo(w, 0, d) + 500 <= zz(k, d) and zz(k, d) + 500 <= bhi(w, 0, d) for k in range(nN) for d in range(3)) and 0 <= c0(w) - sum(abs(cf(w, k)) * exp(-sx(k) * 250000) for k in range(nN)) and all((bch(w, i) + 1 < nT(w) and all(blo(w, bch(w, i), d) <= blo(w, i, d) and bhi(w, i, d) <= bhi(w, bch(w, i) + 1, d) and (blo(w, bch(w, i) + 1, d) <= bhi(w, bch(w, i), d) if d == bax(w, i) else (bhi(w, i, d) <= bhi(w, bch(w, i), d) and blo(w, bch(w, i) + 1, d) <= blo(w, i, d))) for d in range(3))) if i < bch(w, i) else leaf(w, i) == 1 for i in range(nT(w))) for w in range(2)) #tree

# ---- The narrow parts of the repulsion, as nG products g(x) g(y) of Gaussians on lattices ----
def key(g: Nat) -> Nat: ...
def la(l: Nat) -> Real: ...
def ns(g: Nat) -> Nat: ...
def rr(g: Nat) -> Nat: ...
def mm(g: Nat) -> Nat: ...
def ofs(i: Nat, g: Nat) -> Nat: ...
def ro(g: Nat) -> Nat: ...
def rl(i: Nat) -> Nat: ...
def istep(i: Nat) -> Nat: ...
@table(size(16))
def ilist(i: Nat) -> Nat:
    return 0 if i == 0 else (ilist(i - 1) + istep(i - 1)) % 4096
def ix(g: Nat, s: Nat) -> Nat:
    return ilist(ofs(0, g) + s)
def lev(g: Nat) -> Nat:
    return key(g) // 2147483648
def thn(a: Real) -> Real:
    q = exp(-PI ** 2 / a)
    e = 1 + 2 * q ** 4 / (1 - q)
    return 2 * sqrt(PI / a) ** 3 * (e ** 3 + 12 * e * q ** 2)
@table(nG)
def sg2(g: Nat) -> Real:
    return 2 * tk(nW + lev(g))
def thl(l: Nat) -> Real:
    return thn((2 * tk(nW + l) + 2 * tk(nW + l)) * la(l) ** 2)
@table(nG)
def cg(g: Nat) -> Real:
    return om(nW + lev(g)) / thl(lev(g))
def zg(g: Nat, d: Nat) -> Real:
    return la(lev(g)) * (real(key(g) // (2 * 1024 ** d) % 1024) + real(key(g) % 2) / 2 - 512)
assert all(0 < la(l) and 0 < thl(l) for l in range(nL)) #la
assert all(lev(g) < nL and all(key(h) != key(g) for h in range(g)) for g in range(nG)) #key
def byte(j: Nat, i: Nat) -> Nat: ...
def dat(i: Nat) -> Real:
    n = sum(byte(j, i) * 256 ** j for j in range(4))
    return real(n // 2) if n % 2 == 0 else -real(n // 2 + 1)
def dgz(g: Nat, k: Nat) -> Real:
    return (zz(k, 0) - zg(g, 0)) ** 2 + (zz(k, 1) - zg(g, 1)) ** 2 + (zz(k, 2) - zg(g, 2)) ** 2
def gpar(i: Nat, g: Nat) -> Real: ...
def rpar(i: Nat, r: Nat) -> Real: ...
@table(nG, mxS)
def esc(g: Nat, s: Nat) -> Real:
    return gpar(1, g) * exp(-sx(ix(g, s)) * sg2(g) / (2 * sx(ix(g, s)) - sg2(g)) * dgz(g, ix(g, s))) / sqrt(vol(2 * sx(ix(g, s)) - sg2(g))) if s < ns(g) else 0
# Row ro(g) + m holds the coefficients of e_m. The sum of the |e_m><e_m| is at most g.
@table(nR, mxS)
def Et(i: Nat, s: Nat) -> Real:
    return esc(rl(i), s) * dat(ofs(1, rl(i)) + s * rr(rl(i)) + (i - ro(rl(i)))) if s < ns(rl(i)) and i - ro(rl(i)) < rr(rl(i)) else 0
@table(nR, mxR + nM)
def Vt(i: Nat, j: Nat) -> Real:
    return rpar(0, i) * dat(ofs(2, rl(i)) + (i - ro(rl(i))) * (rr(rl(i)) + nM) + j) if j < rr(rl(i)) + nM and i - ro(rl(i)) < 2 * mm(rl(i)) else 0
@table(nN, nG)
def pos(k: Nat, g: Nat) -> Nat:
    return sum(s + 1 if ix(g, s) == k else 0 for s in range(ns(g)))
@table(nN, nG + 1)
def cum(k: Nat, g: Nat) -> Nat:
    return 0 if g == 0 else cum(k, g - 1) + min(1, pos(k, g - 1))
@table(nN, nG)
def lam(k: Nat, t: Nat) -> Nat:
    return sum(1 if cum(k, g + 1) <= t else 0 for g in range(nG)) if t < cum(k, nG) else 0
assert all(rl(ro(g) + m) == g for g in range(nG) for m in range(max(rr(g), 2 * mm(g)))) #rl
assert all(ix(g, s) < nN and pos(ix(g, s), g) == s + 1 and sg2(g) < 2 * sx(ix(g, s)) for g in range(nG) for s in range(ns(g))) #ix
assert all(lam(k, t) < nG and cum(k, lam(k, t)) == t for k in range(nN) for t in range(cum(k, nG))) #lam
assert all(pos(k, g) == 0 or (pos(k, g) - 1 < ns(g) and ix(g, pos(k, g) - 1) == k and cum(k, g) < cum(k, nG) and lam(k, cum(k, g)) == g) for k in range(nN) for g in range(nG)) #pos
def ov3(a: Real, b: Real, c: Real, ab: Real, ac: Real, bc: Real) -> Real:
    u = a + b - c
    return vol(u) * exp((c * (a * ac + b * bc) - a * b * ab) / u)
def below(g: Nat) -> Nat:
    @table(ns(g))
    def dz(s: Nat) -> Real:
        return dgz(g, ix(g, s))
    @table(ns(g), ns(g))
    def A(s: Nat, t: Nat) -> Real:
        return w2(s, t) * ov3(sx(ix(g, s)), sx(ix(g, t)), sg2(g), dd(ix(g, s), ix(g, t)), dz(s), dz(t)) if t < s + 1 else 0
    @table(rr(g), ns(g))
    def U(m: Nat, s: Nat) -> Real:
        return sum(A(s, t) * Et(ro(g) + m, t) for t in range(s + 1))
    @table(rr(g), rr(g))
    def H(m: Nat, n: Nat) -> Real:
        return sum(Et(ro(g) + m, s) * U(n, s) for s in range(ns(g)))
    return 1 if all(sum(abs((H(m, n) + H(n, m)) / 2) for n in range(rr(g))) <= 1 for m in range(rr(g))) else 0
assert all(below(g) == 1 for g in range(nG)) #below
# The sum of squares that bounds the square of the antisymmetric operator of each g.
def bar(g: Nat, p: Nat) -> Nat:
    return p + mm(g) if p < mm(g) else p - mm(g)
def sgn(g: Nat, p: Nat) -> Real:
    return -1 if p < mm(g) else 1
def kd(i: Nat) -> Real: ...
def kk(g: Nat, m: Nat, n: Nat) -> Real:
    return 1 + kd(ofs(3, g) + m * (m - 1) // 2 + n) if n < m else (1 - kd(ofs(3, g) + n * (n - 1) // 2 + m) if m < n else 0.5)
def bet(g: Nat, p: Nat) -> Real:
    return rpar(1, ro(g) + p) / 2 if p < mm(g) else 0
def kpp(g: Nat, p: Nat) -> Real:
    return -0.5
def epm(g: Nat, m: Nat) -> Real:
    return rpar(1, ro(g) + mm(g) + m)
def Ls(g: Nat, p: Nat, q: Nat) -> Real:
    return 0 if q < mm(g) else (kk(g, p, q - mm(g)) - 1 if p < mm(g) else 1 + (0.000001 if p == q else 0) + 2 * sum(epm(g, m) * kk(g, m, p - mm(g)) * kk(g, m, q - mm(g)) for m in range(mm(g))))
def Lt(g: Nat, p: Nat, q: Nat) -> Real:
    return epm(g, p - mm(g)) / 2 + 0.000001 if p == q and mm(g) <= p else 0
def Lz(g: Nat, p: Nat, q: Nat) -> Real:
    return (Ls(g, p, q) + Ls(g, q, p)) / 2
def Qs(g: Nat, p: Nat, q: Nat) -> Real:
    return Lz(g, p, q) - Lz(g, bar(g, p), bar(g, q)) + (bet(g, p) if q == p else 0) + (kpp(g, p) if q == bar(g, p) else 0)
def Qt(g: Nat, p: Nat, q: Nat) -> Real:
    return Lt(g, p, q) - Lt(g, bar(g, p), bar(g, q)) + (bet(g, p) if q == p else 0) + (kpp(g, p) if q == bar(g, p) else 0)
assert all(0 <= cg(g) and all(0 <= bet(g, p) for p in range(2 * mm(g))) and psd(2 * mm(g), lambda p, q: Qs(g, p, q) - sgn(g, p) * sgn(g, q)) and psd(2 * mm(g), lambda p, q: Qt(g, p, q)) for g in range(nG)) #sos

# The resulting one-body form. The vectors of each g are its e_m, followed by nM common orbitals.
@table(nN, nN)
def S(k: Nat, l: Nat) -> Real:
    return ovn(sx(k), sx(l), dd(k, l))
def Wc(a: Nat, k: Nat) -> Real: ...
def Wn(a: Nat) -> Nat: ...
assert all(Wn(a) <= nN for a in range(nM)) #Wn
@table(nM, nN)
def SW(a: Nat, k: Nat) -> Real:
    return sum(Wc(a, l) * S(k, l) for l in range(Wn(a)))
@table(nM, nM)
def SWW(a: Nat, b: Nat) -> Real:
    return sum(Wc(a, k) * SW(b, k) for k in range(Wn(a)))
def SE0(g: Nat, m: Nat, s: Nat) -> Real:
    return 2 * sum(S(ix(g, s), ix(g, t)) * Et(ro(g) + m, t) for t in range(s)) + S(ix(g, s), ix(g, s)) * Et(ro(g) + m, s) if m < rr(g) and s < ns(g) else 0
@table(nR, mxS)
def SE(i: Nat, s: Nat) -> Real:
    return SE0(rl(i), i - ro(rl(i)), s)
def He0(g: Nat, m: Nat, j: Nat) -> Real:
    return (sum(Et(ro(g) + m, s) * SE(ro(g) + j, s) for s in range(ns(g))) if j < rr(g) else sum(Et(ro(g) + m, s) * SW(j - rr(g), ix(g, s)) for s in range(ns(g)))) if m < rr(g) and j < rr(g) + nM else 0
@table(nR, mxR + nM)
def He(i: Nat, j: Nat) -> Real:
    return He0(rl(i), i - ro(rl(i)), j)
def See(g: Nat, m: Nat, n: Nat) -> Real:
    return (He(ro(g) + m, n) + He(ro(g) + n, m)) / 2
def Sv0(g: Nat, p: Nat, j: Nat) -> Real:
    return (sum(Vt(ro(g) + p, n) * See(g, j, n) for n in range(rr(g))) + sum(Vt(ro(g) + p, rr(g) + a) * He(ro(g) + j, rr(g) + a) for a in range(nM)) if j < rr(g) else sum(Vt(ro(g) + p, n) * He(ro(g) + n, j) for n in range(rr(g))) + sum(Vt(ro(g) + p, rr(g) + a) * SWW(j - rr(g), a) for a in range(nM))) if p < 2 * mm(g) and j < rr(g) + nM else 0
@table(nR, mxR + nM)
def Sv(i: Nat, j: Nat) -> Real:
    return Sv0(rl(i), i - ro(rl(i)), j)
def QV0(g: Nat, p: Nat, q: Nat) -> Real:
    return (Qs(g, p, q) + Qt(g, p, q)) * sum(Vt(ro(g) + bar(g, p), j) * Sv(ro(g) + bar(g, q), j) for j in range(rr(g) + nM)) if p < 2 * mm(g) and q < 2 * mm(g) else 0
@table(nR, mxR)
def QV(i: Nat, q: Nat) -> Real:
    return QV0(rl(i), i - ro(rl(i)), q)
def Zv0(g: Nat, p: Nat, j: Nat) -> Real:
    return cg(g) / 4 * ((2 * sgn(g, p) * Sv(ro(g) + bar(g, p), j) if j < rr(g) else 0) - sum(QV(ro(g) + p, q) * Vt(ro(g) + q, j) for q in range(2 * mm(g)))) if p < 2 * mm(g) and j < rr(g) + nM else 0
@table(nR, mxR + nM)
def Zv(i: Nat, j: Nat) -> Real:
    return Zv0(rl(i), i - ro(rl(i)), j)
def yb(g: Nat, i: Nat, j: Nat) -> Real:
    return sum(Vt(ro(g) + p, i) * Zv(ro(g) + p, j) for p in range(2 * mm(g)))
def Ye0(g: Nat, m: Nat, j: Nat) -> Real:
    return yb(g, m, j) + yb(g, j, m) + (cg(g) / 2 * ((2 * gpar(0, g) if m == j else 0) - See(g, m, j)) if j < rr(g) else 0) if m < rr(g) and j < rr(g) + nM else 0
@table(nR, mxR + nM)
def Ye(i: Nat, j: Nat) -> Real:
    return Ye0(rl(i), i - ro(rl(i)), j)
def YE0(g: Nat, m: Nat, s: Nat) -> Real:
    return sum(Ye(ro(g) + m, n) * Et(ro(g) + n, s) for n in range(rr(g))) if m < rr(g) and s < ns(g) else 0
@table(nR, mxS)
def YE(i: Nat, s: Nat) -> Real:
    return YE0(rl(i), i - ro(rl(i)), s)
def ypp(k: Nat, l: Nat, g: Nat) -> Real:
    return 0 if pos(l, g) == 0 or pos(k, g) == 0 else sum(Et(ro(g) + m, pos(k, g) - 1) * YE(ro(g) + m, pos(l, g) - 1) for m in range(rr(g)))
def ypw(k: Nat, a: Nat, g: Nat) -> Real:
    return 0 if pos(k, g) == 0 else sum(Et(ro(g) + m, pos(k, g) - 1) * Ye(ro(g) + m, rr(g) + a) for m in range(rr(g)))
def Ypp(k: Nat, l: Nat) -> Real:
    return sum(ypp(k, l, lam(k, t)) for t in range(cum(k, nG)))
@table(nM, nM)
def Yww(a: Nat, b: Nat) -> Real:
    return sum(yb(g, rr(g) + a, rr(g) + b) for g in range(nG))
def Wf(a: Nat, k: Nat) -> Real:
    return Wc(a, k) if k < Wn(a) else 0
def Yw(a: Nat, k: Nat) -> Real:
    return 2 * (sum(ypw(k, a, lam(k, t)) for t in range(cum(k, nG))) + sum(Yww(a, b) * Wf(b, k) for b in range(nM)))

# ---- The trial orbitals chi_j, and the residuals of a fit to V chi_j ----
def Xc(j: Nat, p: Nat) -> Real: ...
def Fit(j: Nat, k: Nat) -> Real: ...
def md(k: Nat, l: Nat, d: Nat) -> Real:
    return (sx(k) * zz(k, d) + sx(l) * zz(l, d)) / (sx(k) + sx(l))
def kf(k: Nat, l: Nat) -> Real:
    return exp(-(sx(k) * sx(l) / (sx(k) + sx(l))) * dd(k, l))
def ovi(u: Real, x: Real, y: Real, z: Real) -> Real:
    return exp(-((x * x + y * y + z * z) / u)) / (u * sqrt(u))
def ovc(a: Real) -> Real:
    return 1 / (a * sqrt(a))
@table(nV, 2)
def V1(a: Nat, d: Nat) -> Real:
    return 1 / sx(a) if d == 0 else vv(a) * vol(sx(a))
@table(nP, nF)
def VB(p: Nat, k: Nat) -> Real:
    u = 1 / (sx(k) + sx(nV + p))
    x = md(k, nV + p, 0)
    y = md(k, nV + p, 1)
    z = md(k, nV + p, 2)
    return kf(k, nV + p) * ovc(sx(k) + sx(nV + p)) * sum(V1(a, 1) * ovi(V1(a, 0) + u, zz(a, 0) - x, zz(a, 1) - y, zz(a, 2) - z) for a in range(nV))
def vw(a: Nat, b: Nat) -> Real:
    return w2(a, b) * (vv(a) * vv(b) * kf(a, b))
@table(nV, nV)
def vkeep(a: Nat, b: Nat) -> Nat:
    return 0 if abs(vw(a, b)) < par(7) else 1
tau = sum(abs(vw(a, b)) if vkeep(a, b) == 0 else 0 for a in range(nV) for b in range(a + 1))
# Pairs of the trial orbitals' Gaussians fall into a few classes with the same total exponent.
def cls(p: Nat, q: Nat) -> Nat: ...
def cex(c: Nat, i: Nat) -> Real: ...
def cu(c: Nat) -> Real:
    return cex(c, 0) + cex(c, 1)
assert all(cu(cls(p, q)) == sx(nV + p) + sx(nV + q) for p in range(nP) for q in range(nP)) #cls
@table(size(17), nV, nV)
def V2(c: Nat, a: Nat, b: Nat) -> Real:
    return -(cu(c) / (sx(a) + sx(b) + cu(c))) if b < a + 1 and vkeep(a, b) != 0 else 0
@table(size(17), nV, nV)
def V3(c: Nat, a: Nat, b: Nat) -> Real:
    return w2(a, b) * (vv(a) * vv(b)) * vol(sx(a) + sx(b) + cu(c)) * exp(-(sx(a) * sx(b) / (sx(a) + sx(b) + cu(c))) * dd(a, b)) if b < a + 1 and vkeep(a, b) != 0 else 0
def VV0(k: Nat, l: Nat, c: Nat) -> Real:
    @table(nV)
    def e(a: Nat) -> Real:
        return sx(a) * ((zz(a, 0) - md(k, l, 0)) ** 2 + (zz(a, 1) - md(k, l, 1)) ** 2 + (zz(a, 2) - md(k, l, 2)) ** 2)
    return tau * S(k, l) + kf(k, l) * sum(0 if vkeep(a, b) == 0 else V3(c, a, b) * exp(V2(c, a, b) * (e(a) + e(b))) for a in range(nV) for b in range(a + 1))
@table(nP, nP)
def VV(p: Nat, q: Nat) -> Real:
    return VV0(nV + p, nV + q, cls(p, q)) if q <= p else 0
@table(nP, nN)
def SX(j: Nat, k: Nat) -> Real:
    return sum(Xc(j, p) * S(k, nV + p) for p in range(nP))
@table(nP, nF)
def VX(j: Nat, k: Nat) -> Real:
    return sum(Xc(j, p) * VB(p, k) for p in range(nP))
@table(nP, nP)
def TP(p: Nat, q: Nat) -> Real:
    return kfac(sx(nV + p), sx(nV + q), dd(nV + p, nV + q)) * S(nV + p, nV + q)
@table(nP, nP)
def TX(j: Nat, p: Nat) -> Real:
    return sum(Xc(j, q) * TP(p, q) for q in range(nP))
@table(nP, nP)
def VVX(j: Nat, p: Nat) -> Real:
    return sum(Xc(j, q) * (VV(p, q) if q <= p else VV(q, p)) for q in range(nP))
@table(nF, nP)
def SF(k: Nat, j: Nat) -> Real:
    return 2 * sum(S(k, l) * Fit(j, l) for l in range(k)) + S(k, k) * Fit(j, k)
@table(nN)
def dk(k: Nat) -> Real:
    return cc(k) / vol(sx(k))
def Del(i: Nat, j: Nat) -> Real:
    return sum(Xc(i, p) * ((nuu + kap2) * SX(j, nV + p) + eps * TX(j, p) - VX(j, nV + p) + VVX(j, p) / kap2) for p in range(nP)) + sum(dk(k) * (SX(i, k) * SX(j, k)) for k in range(nN)) + sum(Fit(i, k) * (2 * SX(j, k) + (SF(k, j) - 2 * VX(j, k)) / kap2) for k in range(nF))
assert psd(nP, lambda i, j: (real(1) if i == j else 0) - Del(i, j)) #del
def Lin(j: Nat, k: Nat) -> Real:
    return dk(k) * SX(j, k) + (Fit(j, k) if k < nF else 0) + ((0 if k < nV else (nuu + kap2 - eps / alp * kap) * Xc(j, k - nV)) if k < nV + nP else 0) if k < nN else (eps / alp if k - nN == j else 0)

# ---- The orbitals to which the Pauli principle is applied, and the bound ----
def Dc(j: Nat, k: Nat) -> Real: ...
ED = sum(Dc(j, k) * (2 * sum(S(k, l) * Dc(j, l) for l in range(k)) + S(k, k) * Dc(j, k)) for k in range(nN) for j in range(nD))
ELow = E0 - sum(cg(g) / 2 * gpar(0, g) ** 2 for g in range(nG)) - 42 * (nuu + kap + kap2) - 2 * ED
assert -241.9566 <= show(ELow) #low

# ---- The one-body inequality G^-1 + Y >= 0, as G + G Y G >= 0. The matrix products are done in whole numbers. ----
B63 = real(9223372036854775808)
e63 = 1 / B63
e75 = e63 / 4096
def rnd(x: Real) -> Nat:
    return fl((x + 1) * B63 + 0.4142135, 0, 9223372036854775808)
def unq(n: Nat) -> Real:
    return n * e63 - 1
def fin(a: Nat, b: Nat) -> Real:
    return (real(a) * 33554432 + real(b)) * e75
bias = 8 + 1 / 2097152
def bal(a: Nat) -> Real: ...
def sig(k: Nat) -> Real: ...
sY = par(8)
hD = size(18)
hM = size(19)
assert hD * hM == 33554432 #hD
sH = sY * hD / 4096
dG = par(10)
sL = par(12)
sU = par(13)
cG = par(14)
cU = par(15)
nE8 = nE // 8
nK8 = nK // 8
assert all(0 < sig(k) for k in range(nE)) and all(0 < bal(a) for a in range(nM)) and 0 < sY and 0 < sH and 0 < sL and 0 < sU and nE * e63 < dG and 8 * nE8 == nE and 8 * nK8 == nK #scale
def Lf(a: Nat, k: Nat) -> Real:
    return ((Wf(a, k) * bal(a) if a < nM else (Yw(a - nM, k) if k < nN else 0) / (2 * bal(a - nM))) if a < nM + nM else Lin(a - (nM + nM), k)) if a < nM + nM + nP else (Dc(a - (nM + nM + nP), k) if k < nN else 0)
def mate(a: Nat) -> Nat:
    return nM + a if a < nM else (a - nM if a < nM + nM else a)
@table(nK, nE)
def Ln(a: Nat, k: Nat) -> Real:
    return Lf(a, k) / (sL * sig(k))
assert all(abs(Ln(a, k)) <= 0.99 for a in range(nK) for k in range(nE)) #Ln
@table(nK, nE)
def Lq(a: Nat, k: Nat) -> Nat:
    return rnd(Ln(a, k))
def Y1(i: Nat, j: Nat) -> Real:
    return (Ypp(i, j) - (dk(i) if i == j else 0) if j < nN else 0) if i < nN else 0
eY = sY * e63 + sL ** 2 * (nK * e63 + nK * e63 + nK * (e63 * e63))
@table(nE, nE)
def Yn(i: Nat, j: Nat) -> Real:
    return (Y1(i, j) / (sig(i) * sig(j)) - (nE * eY if i == j else 0)) / sY if j <= i else 0
@table(nN, 2)
def G1(k: Nat, d: Nat) -> Real:
    return 1 / sx(k) if d == 0 else vol(sx(k))
@table(nY + 1, 2)
def G2(j: Nat, d: Nat) -> Real:
    return (2 * alp * ty(j) if j < nY else 0) if d == 0 else (cy(j) * exp(-ty(j) * kap) if j < nY else cy(j))
cpi = ovc(PI)
def ht(u: Real, d: Real) -> Real:
    w = 1 / u
    return exp(d * w) * (w * sqrt(w))
def Gp(k: Nat, l: Nat) -> Real:
    d = -dd(k, l)
    u = G1(k, 0) + G1(l, 0)
    return G1(k, 1) * G1(l, 1) * cpi * sum(G2(j, 1) * ht(u + G2(j, 0), d) for j in range(nY + 1))
def Gx(i: Nat, j: Nat) -> Real:
    return (Gp(i, j) if j < nN else SX(j - nN, i)) if i < nN else (SX(i - nN, j) if j < nN else sum(Xc(i - nN, p) * (alp * TX(j - nN, p) + kap * SX(j - nN, nV + p)) for p in range(nP)))
@table(nE, nE)
def Gn(i: Nat, j: Nat) -> Real:
    return sig(i) * sig(j) * Gx(i, j) + (dG if i == j else 0) if j <= i else 0
assert all(abs(Gn(i, j)) <= 0.99 and abs(Yn(i, j)) <= 0.99 for i in range(nE) for j in range(i + 1)) #GY
@table(nE, nE)
def Gq0(i: Nat, j: Nat) -> Nat:
    return rnd(Gn(i, j)) if j <= i else 0
@table(nE, nE)
def Yq0(i: Nat, j: Nat) -> Nat:
    return 9223372036854775808 if abs(Yn(i, j)) < e63 else rnd(Yn(i, j))
@table(nE, nE)
def Gq(i: Nat, j: Nat) -> Nat:
    return Gq0(max(i, j), min(i, j))
@table(nE, nE)
def Yq(i: Nat, j: Nat) -> Nat:
    return Yq0(max(i, j), min(i, j))
# The nonzero entries of each row of Yq.
@table(nE, nE + 1)
def Yc(k: Nat, l: Nat) -> Nat:
    return 0 if l == 0 else Yc(k, l - 1) + (0 if Yq(k, l - 1) == 9223372036854775808 else 1)
def Yfind(k: Nat, t: Nat, n: Nat, step: Nat) -> Nat:
    return n if step == 0 else Yfind(k, t, n + step if n + step < nE and Yc(k, n + step) <= t else n, step // 2)
@table(nE, nE)
def Yi(k: Nat, t: Nat) -> Nat:
    return Yfind(k, t, 0, 4096)
@table(nE, nE)
def Yv(k: Nat, t: Nat) -> Nat:
    return Yq(k, Yi(k, t)) if t < Yc(k, nE) else 9223372036854775808
def Y8(k: Nat) -> Nat:
    return (Yc(k, nE) + 7) // 8
assert all(8 * Y8(k) <= nE and all(Yi(k, t) < nE and Yc(k, Yi(k, t)) == t for t in range(Yc(k, nE))) and all(Yq(k, l) == 9223372036854775808 or (Yc(k, l) < Yc(k, nE) and Yi(k, Yc(k, l)) == l) for l in range(nE)) for k in range(nE)) #Yi
assert all(Yi(k, t) < nE for k in range(nE) for t in range(nE)) #Yb
def finY(k: Nat, a: Nat, b: Nat) -> Nat:
    return (a + b // 33554432 + 274877906944 * hD - 9007199791611904 * k) * hM + b % 33554432 // hD
def dotY(i: Nat, j: Nat, k: Nat, A: Nat, B: Nat) -> Nat:
    t = 8 * (k - 1)
    gx0 = Gq(j, Yi(i, t + 0))
    hx0 = Yv(i, t + 0)
    A0 = A + ((gx0 // 274877906944) * (hx0 // 274877906944) + 2251799813685248 - 33554432 * ((gx0 // 274877906944) + (hx0 // 274877906944)))
    B0 = B + ((gx0 // 274877906944) * (hx0 % 274877906944) // 8192 + (gx0 % 274877906944) * (hx0 // 274877906944) // 8192 + ((gx0 % 274877906944) // 64) * ((hx0 % 274877906944) // 64) // 549755813888 + 2251799813685248 - 4096 * ((gx0 % 274877906944) + (hx0 % 274877906944)))
    gx1 = Gq(j, Yi(i, t + 1))
    hx1 = Yv(i, t + 1)
    A1 = A0 + ((gx1 // 274877906944) * (hx1 // 274877906944) + 2251799813685248 - 33554432 * ((gx1 // 274877906944) + (hx1 // 274877906944)))
    B1 = B0 + ((gx1 // 274877906944) * (hx1 % 274877906944) // 8192 + (gx1 % 274877906944) * (hx1 // 274877906944) // 8192 + ((gx1 % 274877906944) // 64) * ((hx1 % 274877906944) // 64) // 549755813888 + 2251799813685248 - 4096 * ((gx1 % 274877906944) + (hx1 % 274877906944)))
    gx2 = Gq(j, Yi(i, t + 2))
    hx2 = Yv(i, t + 2)
    A2 = A1 + ((gx2 // 274877906944) * (hx2 // 274877906944) + 2251799813685248 - 33554432 * ((gx2 // 274877906944) + (hx2 // 274877906944)))
    B2 = B1 + ((gx2 // 274877906944) * (hx2 % 274877906944) // 8192 + (gx2 % 274877906944) * (hx2 // 274877906944) // 8192 + ((gx2 % 274877906944) // 64) * ((hx2 % 274877906944) // 64) // 549755813888 + 2251799813685248 - 4096 * ((gx2 % 274877906944) + (hx2 % 274877906944)))
    gx3 = Gq(j, Yi(i, t + 3))
    hx3 = Yv(i, t + 3)
    A3 = A2 + ((gx3 // 274877906944) * (hx3 // 274877906944) + 2251799813685248 - 33554432 * ((gx3 // 274877906944) + (hx3 // 274877906944)))
    B3 = B2 + ((gx3 // 274877906944) * (hx3 % 274877906944) // 8192 + (gx3 % 274877906944) * (hx3 // 274877906944) // 8192 + ((gx3 % 274877906944) // 64) * ((hx3 % 274877906944) // 64) // 549755813888 + 2251799813685248 - 4096 * ((gx3 % 274877906944) + (hx3 % 274877906944)))
    gx4 = Gq(j, Yi(i, t + 4))
    hx4 = Yv(i, t + 4)
    A4 = A3 + ((gx4 // 274877906944) * (hx4 // 274877906944) + 2251799813685248 - 33554432 * ((gx4 // 274877906944) + (hx4 // 274877906944)))
    … (12 more lines like those above)
    B7 = B6 + ((gx7 // 274877906944) * (hx7 % 274877906944) // 8192 + (gx7 % 274877906944) * (hx7 // 274877906944) // 8192 + ((gx7 % 274877906944) // 64) * ((hx7 % 274877906944) // 64) // 549755813888 + 2251799813685248 - 4096 * ((gx7 % 274877906944) + (hx7 % 274877906944)))
    return finY(Y8(i), A, B) if k == 0 else dotY(i, j, k - 1, A7, B7)
@table(nE, nE)
def Hq(j: Nat, k: Nat) -> Nat:
    return dotY(k, j, Y8(k), 0, 0)
def dotL(i: Nat, j: Nat, k: Nat, A: Nat, B: Nat) -> Real:
    t = 8 * (k - 1)
    gx0 = Gq(i, t + 0)
    hx0 = Lq(j, t + 0)
    A0 = A + ((gx0 // 274877906944) * (hx0 // 274877906944) + 2251799813685248 - 33554432 * ((gx0 // 274877906944) + (hx0 // 274877906944)))
    B0 = B + ((gx0 // 274877906944) * (hx0 % 274877906944) // 8192 + (gx0 % 274877906944) * (hx0 // 274877906944) // 8192 + ((gx0 % 274877906944) // 64) * ((hx0 % 274877906944) // 64) // 549755813888 + 2251799813685248 - 4096 * ((gx0 % 274877906944) + (hx0 % 274877906944)))
    gx1 = Gq(i, t + 1)
    hx1 = Lq(j, t + 1)
    A1 = A0 + ((gx1 // 274877906944) * (hx1 // 274877906944) + 2251799813685248 - 33554432 * ((gx1 // 274877906944) + (hx1 // 274877906944)))
    B1 = B0 + ((gx1 // 274877906944) * (hx1 % 274877906944) // 8192 + (gx1 % 274877906944) * (hx1 // 274877906944) // 8192 + ((gx1 % 274877906944) // 64) * ((hx1 % 274877906944) // 64) // 549755813888 + 2251799813685248 - 4096 * ((gx1 % 274877906944) + (hx1 % 274877906944)))
    gx2 = Gq(i, t + 2)
    hx2 = Lq(j, t + 2)
    A2 = A1 + ((gx2 // 274877906944) * (hx2 // 274877906944) + 2251799813685248 - 33554432 * ((gx2 // 274877906944) + (hx2 // 274877906944)))
    B2 = B1 + ((gx2 // 274877906944) * (hx2 % 274877906944) // 8192 + (gx2 % 274877906944) * (hx2 // 274877906944) // 8192 + ((gx2 % 274877906944) // 64) * ((hx2 % 274877906944) // 64) // 549755813888 + 2251799813685248 - 4096 * ((gx2 % 274877906944) + (hx2 % 274877906944)))
    gx3 = Gq(i, t + 3)
    hx3 = Lq(j, t + 3)
    A3 = A2 + ((gx3 // 274877906944) * (hx3 // 274877906944) + 2251799813685248 - 33554432 * ((gx3 // 274877906944) + (hx3 // 274877906944)))
    B3 = B2 + ((gx3 // 274877906944) * (hx3 % 274877906944) // 8192 + (gx3 % 274877906944) * (hx3 // 274877906944) // 8192 + ((gx3 % 274877906944) // 64) * ((hx3 % 274877906944) // 64) // 549755813888 + 2251799813685248 - 4096 * ((gx3 % 274877906944) + (hx3 % 274877906944)))
    gx4 = Gq(i, t + 4)
    hx4 = Lq(j, t + 4)
    A4 = A3 + ((gx4 // 274877906944) * (hx4 // 274877906944) + 2251799813685248 - 33554432 * ((gx4 // 274877906944) + (hx4 // 274877906944)))
    … (12 more lines like those above)
    B7 = B6 + ((gx7 // 274877906944) * (hx7 % 274877906944) // 8192 + (gx7 % 274877906944) * (hx7 // 274877906944) // 8192 + ((gx7 % 274877906944) // 64) * ((hx7 % 274877906944) // 64) // 549755813888 + 2251799813685248 - 4096 * ((gx7 % 274877906944) + (hx7 % 274877906944)))
    return fin(A, B) if k == 0 else dotL(i, j, k - 1, A7, B7)
@table(nE, nK)
def Un(i: Nat, a: Nat) -> Real:
    return sL / sU * (dotL(i, a, nE8, 0, 0) - nE8 * bias)
assert all(all(33554432 <= Hq(j, i) and Hq(j, i) <= 18446744073709551615 for j in range(nE)) and all(abs(Un(i, a)) <= 0.99 for a in range(nK)) for i in range(nE)) #HU
@table(nE, nK)
def Uq(i: Nat, a: Nat) -> Nat:
    return rnd(Un(i, a))
@table(nE, nK)
def Um(i: Nat, a: Nat) -> Nat:
    return Uq(i, mate(a))
assert all(sum(abs(unq(Gq(i, k))) for k in range(nE)) <= cG and sum(abs(unq(Uq(i, a))) for a in range(nK)) <= cU and sum(abs(unq(Um(i, a))) for a in range(nK)) <= cU for i in range(nE)) #rows
# Left out here: 35 repetitive lines, which define dotH.

def dotU(i: Nat, j: Nat, k: Nat, A: Nat, B: Nat) -> Real:
    t = 8 * (k - 1)
    gx0 = Uq(i, t + 0)
    hx0 = Um(j, t + 0)
    A0 = A + ((gx0 // 274877906944) * (hx0 // 274877906944) + 2251799813685248 - 33554432 * ((gx0 // 274877906944) + (hx0 // 274877906944)))
    B0 = B + ((gx0 // 274877906944) * (hx0 % 274877906944) // 8192 + (gx0 % 274877906944) * (hx0 // 274877906944) // 8192 + ((gx0 % 274877906944) // 64) * ((hx0 % 274877906944) // 64) // 549755813888 + 2251799813685248 - 4096 * ((gx0 % 274877906944) + (hx0 % 274877906944)))
    gx1 = Uq(i, t + 1)
    hx1 = Um(j, t + 1)
    A1 = A0 + ((gx1 // 274877906944) * (hx1 // 274877906944) + 2251799813685248 - 33554432 * ((gx1 // 274877906944) + (hx1 // 274877906944)))
    B1 = B0 + ((gx1 // 274877906944) * (hx1 % 274877906944) // 8192 + (gx1 % 274877906944) * (hx1 // 274877906944) // 8192 + ((gx1 % 274877906944) // 64) * ((hx1 % 274877906944) // 64) // 549755813888 + 2251799813685248 - 4096 * ((gx1 % 274877906944) + (hx1 % 274877906944)))
    gx2 = Uq(i, t + 2)
    hx2 = Um(j, t + 2)
    A2 = A1 + ((gx2 // 274877906944) * (hx2 // 274877906944) + 2251799813685248 - 33554432 * ((gx2 // 274877906944) + (hx2 // 274877906944)))
    B2 = B1 + ((gx2 // 274877906944) * (hx2 % 274877906944) // 8192 + (gx2 % 274877906944) * (hx2 // 274877906944) // 8192 + ((gx2 % 274877906944) // 64) * ((hx2 % 274877906944) // 64) // 549755813888 + 2251799813685248 - 4096 * ((gx2 % 274877906944) + (hx2 % 274877906944)))
    gx3 = Uq(i, t + 3)
    hx3 = Um(j, t + 3)
    A3 = A2 + ((gx3 // 274877906944) * (hx3 // 274877906944) + 2251799813685248 - 33554432 * ((gx3 // 274877906944) + (hx3 // 274877906944)))
    B3 = B2 + ((gx3 // 274877906944) * (hx3 % 274877906944) // 8192 + (gx3 % 274877906944) * (hx3 // 274877906944) // 8192 + ((gx3 % 274877906944) // 64) * ((hx3 % 274877906944) // 64) // 549755813888 + 2251799813685248 - 4096 * ((gx3 % 274877906944) + (hx3 % 274877906944)))
    gx4 = Uq(i, t + 4)
    hx4 = Um(j, t + 4)
    A4 = A3 + ((gx4 // 274877906944) * (hx4 // 274877906944) + 2251799813685248 - 33554432 * ((gx4 // 274877906944) + (hx4 // 274877906944)))
    … (12 more lines like those above)
    B7 = B6 + ((gx7 // 274877906944) * (hx7 % 274877906944) // 8192 + (gx7 % 274877906944) * (hx7 // 274877906944) // 8192 + ((gx7 % 274877906944) // 64) * ((hx7 % 274877906944) // 64) // 549755813888 + 2251799813685248 - 4096 * ((gx7 % 274877906944) + (hx7 % 274877906944)))
    return fin(A, B) if k == 0 else dotU(i, j, k - 1, A7, B7)
def Mx(i: Nat, j: Nat) -> Real:
    return unq(Gq(i, j)) + sH * (dotH(i, j, nE8, 0, 0) - nE8 * bias) + sU ** 2 * (dotU(i, j, nK8, 0, 0) - nK8 * bias)
eH = e63 + sY / sH * (nE * (4 * e75))
eU = e63 + sL / sU * (nE * (4 * e75))
eM = sH * (nE * (4 * e75) + cG * eH) + sU ** 2 * (nK * (4 * e75) + (cU * eU + cU * eU + nK * (eU * eU)))
assert psd(nE, lambda i, j: w2(i, j) * (Mx(i, j) - (nE * eM if i == j else 0)) if j < i + 1 else 0) #main

# ---- The upper bound: the energy of a Slater determinant ----
def us(p: Nat) -> Real: ...
def uz(p: Nat, d: Nat) -> Real: ...
def uc(i: Nat, p: Nat) -> Real: ...
def ud(p: Nat, q: Nat) -> Real:
    return (uz(p, 0) - uz(q, 0)) ** 2 + (uz(p, 1) - uz(q, 1)) ** 2 + (uz(p, 2) - uz(q, 2)) ** 2
@table(nU, nU)
def uS(p: Nat, q: Nat) -> Real:
    return ovn(us(p), us(q), ud(p, q))
@table(21, nU)
def uSc(i: Nat, p: Nat) -> Real:
    return sum(uc(i, q) * uS(p, q) for q in range(nU))
@table(21, nU)
def uO(i: Nat, p: Nat) -> Real:
    return uc(i, p) - sum(sum(uO(j, q) * uSc(i, q) for q in range(nU)) / sum(uO(j, q) * uSc(j, q) for q in range(nU)) * uO(j, p) for j in range(i))
@table(21)
def uN(i: Nat) -> Real:
    return sum(uO(i, q) * uSc(i, q) for q in range(nU))
assert all(0 < us(p) for p in range(nU)) and all(0 < uN(i) for i in range(21)) #us
@table(21, nU)
def uC(i: Nat, p: Nat) -> Real:
    return 1 / sqrt(uN(i)) * uO(i, p)
@table(nU, nU)
def uD(p: Nat, q: Nat) -> Real:
    return sum(uC(i, p) * uC(i, q) for i in range(21))
@table(nU, nU, 3)
def uP(p: Nat, q: Nat, d: Nat) -> Real:
    return (us(p) * uz(p, d) + us(q) * uz(q, d)) / (us(p) + us(q))
@table(nU, nU)
def uI(p: Nat, q: Nat) -> Real:
    return 1 / (us(p) + us(q))
@table(nU, nU)
def uW(p: Nat, q: Nat) -> Real:
    return w2(p, q) * uS(p, q)
def uV(p: Nat, q: Nat) -> Real:
    return sum(Zc(a) * (exp(-(us(p) * us(q) / (us(p) + us(q))) * ud(p, q)) * (2 * PI / (us(p) + us(q)) * boys(0, (us(p) + us(q)) * ((Rn(a, 0) - uP(p, q, 0)) ** 2 + (Rn(a, 1) - uP(p, q, 1)) ** 2 + (Rn(a, 2) - uP(p, q, 2)) ** 2)))) for a in range(15))
@table(4096)
def bY(n: Nat) -> Real:
    return n / 48
@table(4096)
def bE(n: Nat) -> Real:
    return (n - 0.50001234567) / 48
@table(4096, 5)
def bT(n: Nat, k: Nat) -> Real:
    return boys(k, bY(n)) / factorial(k)
def bfind(x: Real, n: Nat, step: Nat) -> Nat:
    return n if step == 0 else bfind(x, n + step if bE(n + step) < x else n, step // 2)
def btay(c: Real, x: Real) -> Real:
    n = bfind(x, 0, 2048)
    d = bY(n) - x
    e = abs(d)
    return c * (bT(n, 0) + d * (bT(n, 1) + d * (bT(n, 2) + d * (bT(n, 3) + d * bT(n, 4))))) + abs(c) * 0.0000000000017 if e < 0.011 else c * boys(0, x)
hpi = sqrt(PI) / 2
def bup(c: Real, x: Real) -> Real:
    return btay(c, x) if x < 85 else c * (hpi * erf(sqrt(x)) / sqrt(x))
def eri(c: Real, p: Nat, q: Nat, r: Nat, s: Nat) -> Real:
    u = uI(p, q) + uI(r, s)
    x = uP(p, q, 0) - uP(r, s, 0)
    y = uP(p, q, 1) - uP(r, s, 1)
    z = uP(p, q, 2) - uP(r, s, 2)
    return bup(c / sqrt(u), (x * x + y * y + z * z) / u)
def uterm(c: Real, t: Real, m: Real, p: Nat, q: Nat, r: Nat, s: Nat) -> Real:
    e = abs(c)
    return e * m if e < t else eri(c, p, q, r, s)
def urow(p: Nat, q: Nat) -> Real:
    m = 1 / sqrt(uI(p, q))
    t = par(11) / (uW(p, q) * m + 0.000000000000000000000000000001)
    d = 4 * uD(p, q)
    return sum(w2(p, r) * sum(uterm(uW(r, s) * (d * uD(r, s) - uD(p, s) * uD(q, r) - uD(p, r) * uD(q, s)), t, m, p, q, r, s) for s in range(r + 1)) for r in range(p + 1))
EUp = Enn + 2 * sum(uD(p, q) * (kfac(us(p), us(q), ud(p, q)) * uS(p, q) - uV(p, q)) for p in range(nU) for q in range(nU)) + sum(uW(p, q) * urow(p, q) for p in range(nU) for q in range(p + 1)) / sqrt(PI)
assert show(EUp) < -232.1932 #up
```

## Proof

Comments that start with `-->` or `/->` are Lean's own output: what is new in the first goal and its hypotheses before the next tactic, apart from very long entries. In them, … is a subterm that hasn't changed since that goal or hypothesis was last shown.

```lean
/-! ## Gaussians, and the dual bound on the kinetic energy -/
noncomputable section
namespace Sol
open MeasureTheory Real Finset

def HasInt {α : Type*} [MeasurableSpace α] (μ : Measure α) (f : α → ℝ) (v : ℝ) : Prop := Integrable f μ ∧ ∫ x, f x ∂μ = v
section
variable {α : Type*} [MeasurableSpace α] {μ : Measure α} {f g : α → ℝ} {v w : ℝ}
lemma HasInt.of_ne (h : ∫ x, f x ∂μ = v) (hv : v ≠ 0) : HasInt μ f v := ⟨.of_integral_ne_zero (h ▸ hv), h⟩
lemma HasInt.add (h : HasInt μ f v) (k : HasInt μ g w) : HasInt μ (fun x => f x + g x) (v + w) :=
  ⟨h.1.add k.1, by rw [integral_add h.1 k.1, h.2, k.2]⟩
lemma HasInt.sub (h : HasInt μ f v) (k : HasInt μ g w) : HasInt μ (fun x => f x - g x) (v - w) :=
  ⟨h.1.sub k.1, by rw [integral_sub h.1 k.1, h.2, k.2]⟩
lemma HasInt.cmul (h : HasInt μ f v) (c : ℝ) : HasInt μ (fun x => c * f x) (c * v) :=
  ⟨h.1.const_mul c, by rw [integral_const_mul, h.2]⟩
lemma HasInt.mulc (h : HasInt μ f v) (c : ℝ) : HasInt μ (fun x => f x * c) (v * c) :=
  ⟨h.1.mul_const c, by rw [integral_mul_const, h.2]⟩
lemma HasInt.sum {ι : Type*} (s : Finset ι) {f : ι → α → ℝ} {v : ι → ℝ} (h : ∀ i ∈ s, HasInt μ (f i) (v i)) :
    HasInt μ (fun x => ∑ i ∈ s, f i x) (∑ i ∈ s, v i) := …  -- left out, as it's much like another proof
lemma HasInt.le (h : HasInt μ f v) (k : HasInt μ g w) (H : ∀ x, f x ≤ g x) : v ≤ w := by
  rw [← h.2, ← k.2]; exact integral_mono h.1 k.1 H
lemma HasInt.congr (h : HasInt μ f v) (H : ∀ x, g x = f x) (e : w = v) : HasInt μ g w := by
  rwa [e, funext H]
end

lemma amgm {A : ℝ} (hA : 0 < A) (x y : ℝ) : 2 * x * y ≤ A * x ^ 2 + 1 / A * y ^ 2 := by
  have : A * x ^ 2 + 1 / A * y ^ 2 - 2 * x * y = (A * x - y) ^ 2 / A := by field_simp; ring
  have h : 0 ≤ (A * x - y) ^ 2 / A := by positivity
  linarith

abbrev Sw := SchwartzMap Space ℝ

def gs (s : ℝ) (z x : Space) : ℝ := exp (-s * ‖x - z‖ ^ 2)
def c32 (s : ℝ) : ℝ := π / s * √(π / s)
def ovl (s t d : ℝ) : ℝ := c32 (s + t) * exp (-(s * t / (s + t)) * d)
def mid (s t : ℝ) (z y : Space) : Space := (s + t)⁻¹ • (s • z + t • y)

lemma gs_pos (s : ℝ) (z x : Space) : 0 < gs s z x := exp_pos _
lemma gs_comm (s : ℝ) (z x : Space) : gs s z x = gs s x z := by simp [gs, norm_sub_rev]
@[fun_prop] lemma gs_cont (s : ℝ) (z : Space) : Continuous (gs s z) := by unfold gs; fun_prop
lemma gs_le_one {s : ℝ} (hs : 0 ≤ s) (z x : Space) : gs s z x ≤ 1 := by
  rw [gs, exp_le_one_iff]; nlinarith [sq_nonneg ‖x - z‖]
lemma c32_pos {s : ℝ} (hs : 0 < s) : 0 < c32 s := by unfold c32; positivity
lemma nsq (x : Space) : ‖x‖ ^ 2 = x 0 ^ 2 + x 1 ^ 2 + x 2 ^ 2 := by
  simp [EuclideanSpace.norm_sq_eq, Fin.sum_univ_three]
lemma dsq (x y : Space) : ‖x - y‖ ^ 2 = (x 0 - y 0) ^ 2 + (x 1 - y 1) ^ 2 + (x 2 - y 2) ^ 2 := by
  simp [nsq]
lemma mid_apply (s t : ℝ) (z y : Space) (k : Fin 3) : mid s t z y k = (s * z k + t * y k) / (s + t) := by
  simp [mid]; ring

lemma gs_mul {s t : ℝ} (h : s + t ≠ 0) (z y x : Space) :
    gs s z x * gs t y x = exp (-(s * t / (s + t)) * ‖z - y‖ ^ 2) * gs (s + t) (mid s t z y) x := by
  simp only [gs, ← exp_add, dsq, mid_apply]; congr 1; field_simp; ring

lemma c32_eq {s : ℝ} (hs : 0 < s) : c32 s = (π / s) ^ (3 / 2 : ℝ) := by
  rw [c32, show (3 / 2 : ℝ) = 1 + 1 / 2 by norm_num, rpow_add (by positivity), rpow_one, sqrt_eq_rpow]

lemma int_gs {s : ℝ} (hs : 0 < s) (z : Space) : ∫ x, gs s z x = c32 s := by
  unfold gs
  rw [integral_sub_right_eq_self (fun x : Space => exp (-s * ‖x‖ ^ 2)) z,
    GaussianFourier.integral_rexp_neg_mul_sq_norm hs, c32_eq hs]
  simp

lemma gs_int {s : ℝ} (hs : 0 < s) (z : Space) : Integrable (gs s z) :=
  Integrable.of_integral_ne_zero (by rw [int_gs hs]; exact (c32_pos hs).ne')

lemma int_gs2 {s t : ℝ} (h : 0 < s + t) (z y : Space) :
    ∫ x, gs s z x * gs t y x = ovl s t (‖z - y‖ ^ 2) := by
  simp only [gs_mul h.ne', integral_const_mul, int_gs h, ovl]; /-> ⊢ rexp (-(s * t / (s + t)) * ‖z - y‖ ^ 2) * c32 (s + t) = c32 (s + t) * rexp (-(s * t / (s + t)) * ‖z - y‖ ^ 2) -/ ring

lemma gs_decay {s : ℝ} (hs : 0 < s) (k n : ℕ) :
    ∃ C, ∀ x : Space, ‖x‖ ^ k * ‖iteratedFDeriv ℝ n (fun x : Space => exp (-s * ‖x‖ ^ 2)) x‖ ≤ C := …  -- left out, as it's proved elsewhere

def G (s : ℝ) (z : Space) : Sw :=
  if hs : 0 < s then SchwartzMap.compSubConstCLM ℝ z
    ⟨fun x => exp (-s * ‖x‖ ^ 2), (contDiff_const.mul (contDiff_norm_sq ℝ)).exp, gs_decay hs⟩ else 0

lemma G_apply {s : ℝ} (hs : 0 < s) (z x : Space) : G s z x = gs s z x := by
  rw [G, dif_pos hs]; /-> ⊢ ((SchwartzMap.compSubConstCLM ℝ z) { toFun := fun x => rexp (-s * ‖x‖ ^ 2), smooth' := ⋯, decay' := ⋯ }) x = gs s z x -/ rfl

def mul : Sw →ₗ[ℝ] Sw →L[ℝ] Sw := SchwartzMap.pairing (ContinuousLinearMap.mul ℝ ℝ)
@[simp] lemma mul_ap (f g : Sw) (x : Space) : mul f g x = f x * g x := rfl
lemma sum_ap {ι : Type*} (s : Finset ι) (f : ι → Sw) (x : Space) : (∑ i ∈ s, f i) x = ∑ i ∈ s, f i x := by
  simp
lemma smul_ap (c : ℝ) (f : Sw) (x : Space) : (c • f) x = c * f x := rfl
lemma int_mul (f g : Sw) : Integrable (fun x => f x * g x) := (mul f g).integrable

def ip : Sw →ₗ[ℝ] Sw →ₗ[ℝ] ℝ := LinearMap.mk₂ ℝ (fun f g => ∫ x, f x * g x)
  (fun f g h => by simp [add_mul, integral_add (int_mul _ _) (int_mul _ _)])
  (fun c f g => by simp [mul_assoc, integral_const_mul])
  (fun f g h => by simp [mul_add, integral_add (int_mul _ _) (int_mul _ _)])
  (fun c f g => by simp [mul_left_comm _ c, integral_const_mul])
lemma ip_def (f g : Sw) : ip f g = ∫ x, f x * g x := rfl
lemma ip_comm (f g : Sw) : ip f g = ip g f := by simp [ip_def, mul_comm]
lemma ip_nonneg (f : Sw) : 0 ≤ ip f f := integral_nonneg fun _ => mul_self_nonneg _
lemma ip_mul (v f g : Sw) : ip (mul v f) g = ip (mul v g) f := by simp [ip_def, mul_right_comm]

def ek (k : Fin 3) : Space := EuclideanSpace.single k 1
def D (k : Fin 3) : Sw →ₗ[ℝ] Sw := (LineDeriv.lineDerivOpCLM ℝ Sw (ek k)).toLinearMap
lemma D_ap (k : Fin 3) (f : Sw) (x : Space) : D k f x = fderiv ℝ f x (ek k) := rfl
lemma ip_D (k : Fin 3) (f g : Sw) : ip f (D k g) = - ip (D k f) g :=
  SchwartzMap.integral_mul_lineDerivOp_right_eq_neg_left f g (ek k)
def kin : Sw →ₗ[ℝ] Sw →ₗ[ℝ] ℝ := (2 : ℝ)⁻¹ • ∑ k, ip.compl₁₂ (D k) (D k)
lemma kin_def (f g : Sw) : kin f g = 2⁻¹ * ∑ k, ip (D k f) (D k g) := by simp [kin]
lemma kin_comm (f g : Sw) : kin f g = kin g f := by simp [kin_def, ip_comm]
lemma kin_nonneg (f : Sw) : 0 ≤ kin f f := by
  rw [kin_def]; /-> ⊢ 0 ≤ 2⁻¹ * ∑ k, (ip ((D k) f)) ((D k) f) -/ exact mul_nonneg (by norm_num) (sum_nonneg fun _ _ => ip_nonneg _)

lemma ip_G {s t : ℝ} (hs : 0 < s) (ht : 0 < t) (z y : Space) :
    ip (G s z) (G t y) = ovl s t (‖z - y‖ ^ 2) := by
  simp only [ip_def, G_apply hs, G_apply ht, int_gs2 (add_pos hs ht)]

lemma mul_G {s t : ℝ} (hs : 0 < s) (ht : 0 < t) (z y : Space) :
    mul (G s z) (G t y) = exp (-(s * t / (s + t)) * ‖z - y‖ ^ 2) • G (s + t) (mid s t z y) := by
  ext x
  --> x : Space
  --> ⊢ ((mul (G s z)) (G t y)) x = (rexp (-(s * t / (s + t)) * ‖z - y‖ ^ 2) • G (s + t) (mid s t z y)) x
  simp only [mul_ap, smul_ap, G_apply hs, G_apply ht, G_apply (add_pos hs ht), gs_mul (add_pos hs ht).ne']

lemma D_G {s : ℝ} (hs : 0 < s) (z x : Space) (k : Fin 3) :
    D k (G s z) x = -2 * s * (x k - z k) * gs s z x := by
  have : ⇑(G s z) = fun x => exp (-s * ‖x - z‖ ^ 2) := funext (G_apply hs z)
  have h := (((hasFDerivAt_id (𝕜 := ℝ) x).sub_const z).norm_sq.const_mul (-s)).exp
  --> h : HasFDerivAt (fun x => rexp (-s * ‖id x - z‖ ^ 2)) (rexp (-s * ‖id x - z‖ ^ 2) • -s • 2 • (innerSL ℝ) (id x - z) ∘SL ContinuousLinearMap.id ℝ Space) x
  simp only [id] at h
  --> h : HasFDerivAt (fun x => rexp (-s * ‖x - z‖ ^ 2)) (rexp (-s * ‖x - z‖ ^ 2) • -s • 2 • (innerSL ℝ) (x - z) ∘SL ContinuousLinearMap.id ℝ Space) x
  rw [D_ap, this, h.fderiv]
  --> ⊢ (rexp (-s * ‖x - z‖ ^ 2) • -s • 2 • (innerSL ℝ) (x - z) ∘SL ContinuousLinearMap.id ℝ Space) (ek k) = …
  simp [ek, EuclideanSpace.inner_single_right, gs]; /-> ⊢ rexp (-(s * ‖x - z‖ ^ 2)) * (s * (2 * (x.ofLp k - z.ofLp k))) = 2 * s * (x.ofLp k - z.ofLp k) * rexp (-(s * ‖x - z‖ ^ 2)) -/ ring

lemma DD_G {s : ℝ} (hs : 0 < s) (z x : Space) (k : Fin 3) :
    D k (D k (G s z)) x = (4 * s ^ 2 * (x k - z k) ^ 2 - 2 * s) * gs s z x := by
  have : ⇑(D k (G s z)) = fun x => -2 * s * (x k - z k) * G s z x := by
    ext x; /-> ⊢ ((D k) (G s z)) x = -2 * s * (x.ofLp k - z.ofLp k) * (G s z) x -/ rw [D_G hs, G_apply hs]
  have h1 : HasFDerivAt (fun x : Space => x k) (EuclideanSpace.proj k : Space →L[ℝ] ℝ) x :=
    (EuclideanSpace.proj k : Space →L[ℝ] ℝ).hasFDerivAt
  have h := ((h1.sub_const (z k)).const_mul (-2 * s)).fun_mul ((G s z).hasFDerivAt x)
  --> h : HasFDerivAt (fun i => -2 * s * (i.ofLp k - z.ofLp k) * (G s z) i) ((-2 * s * (x.ofLp k - z.ofLp k)) • fderiv ℝ (⇑(G s z)) x + (G s z) x • (-2 * s) • EuclideanSpace.proj k) x
  rw [D_ap, this, h.fderiv]
  --> ⊢ ((-2 * s * (x.ofLp k - z.ofLp k)) • fderiv ℝ (⇑(G s z)) x + (G s z) x • (-2 * s) • EuclideanSpace.proj k) (ek k) = …
  simp [← D_ap, D_G hs, G_apply hs]; simp [ek]; /-> ⊢ 2 * s * (x.ofLp k - z.ofLp k) * (2 * s * (x.ofLp k - z.ofLp k) * gs s z x) + -(gs s z x * (2 * s)) = … -/ ring

lemma kin_G {s t : ℝ} (hs : 0 < s) (ht : 0 < t) (z y : Space) :
    kin (G s z) (G t y) = s * t / (s + t) * (3 - 2 * (s * t / (s + t)) * ‖z - y‖ ^ 2) * ovl s t (‖z - y‖ ^ 2) := by
  have key (k : Fin 3) : ip (D k (G s z)) (D k (G t y)) =
      (2 * s * t * (s + t) - 4 * s ^ 2 * t ^ 2 * (z k - y k) ^ 2) / (s + t) ^ 2 * ip (G s z) (G t y) := by
    have e : t ^ 2 • mul (G t y) (D k (D k (G s z))) + s ^ 2 • mul (G s z) (D k (D k (G t y)))
        - (2 * s * t) • mul (D k (G s z)) (D k (G t y)) =
        (4 * s ^ 2 * t ^ 2 * (z k - y k) ^ 2 - 2 * s * t * (s + t)) • mul (G s z) (G t y) := by
      ext x; simp [DD_G, D_G, G_apply, hs, ht]; /-> x : Space  ⊢ t ^ 2 * (gs t y x * ((4 * s ^ 2 * (x.ofLp k - z.ofLp k) ^ 2 - 2 * s) * gs s z x)) + s ^ 2 * (gs s z x * ((4 * t ^ 2 * (x.ofLp k - y.ofLp k) ^ 2 - 2 * t) * gs t y x)) - 2 * s * t * (2 * s * (x.ofLp k - z.ofLp k) * gs s z x * (2 * t * (x.ofLp k - y.ofLp k) * gs t y x)) = … * (gs s z x * gs t y x) -/ ring
    have h := congrArg (SchwartzMap.integralCLM ℝ volume) e
    --> h : (SchwartzMap.integralCLM ℝ volume) (t ^ 2 • (mul (G t y)) ((D k) ((D k) (G s z))) + s ^ 2 • (mul (G s z)) ((D k) ((D k) (G t y))) - (2 * s * t) • (mul ((D k) (G s z))) ((D k) (G t y))) = (SchwartzMap.integralCLM ℝ volume) ((4 * s ^ 2 * t ^ 2 * (z.ofLp k - y.ofLp k) ^ 2 - 2 * s * t * (s + t)) • (mul (G s z)) (G t y))
    have i (f g : Sw) : SchwartzMap.integralCLM ℝ volume (mul f g) = ip f g := by simp [ip_def]
    simp only [map_add, map_sub, map_smul, i, smul_eq_mul] at h
    --> h : t ^ 2 * (ip (G t y)) ((D k) ((D k) (G s z))) + s ^ 2 * (ip (G s z)) ((D k) ((D k) (G t y))) - 2 * s * t * (ip ((D k) (G s z))) ((D k) (G t y)) = … * (ip (G s z)) (G t y)
    rw [ip_D k (G t y), ip_D k (G s z), ip_comm (D k (G t y))] at h
    --> h : t ^ 2 * -… + s ^ 2 * -(ip ((D k) (G s z))) ((D k) (G t y)) - 2 * s * t * (ip ((D k) (G s z))) ((D k) (G t y)) = …
    field_simp; /-> ⊢ … * (s + t) ^ 2 = s * t * (2 * (s + t) - s * t * 4 * (z.ofLp k - y.ofLp k) ^ 2) * (ip (G s z)) (G t y) -/ linarith
  rw [kin_def]; simp only [key, ip_G hs ht, Fin.sum_univ_three]
  --> ⊢ 2⁻¹ * ((2 * s * t * (s + t) - 4 * s ^ 2 * t ^ 2 * (z.ofLp 0 - y.ofLp 0) ^ 2) / (s + t) ^ 2 * ovl s t (‖z - y‖ ^ 2) + (2 * s * t * (s + t) - 4 * s ^ 2 * t ^ 2 * (z.ofLp 1 - y.ofLp 1) ^ 2) / (s + t) ^ 2 * ovl s t (‖z - y‖ ^ 2) + (2 * s * t * (s + t) - 4 * s ^ 2 * t ^ 2 * (z.ofLp 2 - y.ofLp 2) ^ 2) / (s + t) ^ 2 * ovl s t (‖z - y‖ ^ 2)) = …
  generalize ovl _ _ _ = o
  --> o : ℝ  ⊢ 2⁻¹ * (… * o + … * o + … * o) = … * o
  rw [dsq]; field_simp; /-> ⊢ o * (2 * (s + t) - s * t * 4 * (z.ofLp 0 - y.ofLp 0) ^ 2 + (2 * (s + t) - s * t * 4 * (z.ofLp 1 - y.ofLp 1) ^ 2) + (2 * (s + t) - s * t * 4 * (z.ofLp 2 - y.ofLp 2) ^ 2)) = 2 * o * ((s + t) * 3 - 2 * s * t * ((z.ofLp 0 - y.ofLp 0) ^ 2 + (z.ofLp 1 - y.ofLp 1) ^ 2 + (z.ofLp 2 - y.ofLp 2) ^ 2)) -/ ring

lemma bil_sum {ι κ : Type*} (B : Sw →ₗ[ℝ] Sw →ₗ[ℝ] ℝ) (s : Finset ι) (t : Finset κ) (a : ι → ℝ) (b : κ → ℝ) (f : ι → Sw) (g : κ → Sw) :
    B (∑ i ∈ s, a i • f i) (∑ j ∈ t, b j • g j) = ∑ i ∈ s, ∑ j ∈ t, a i * B (f i) (g j) * b j := by
  rw [map_sum B, LinearMap.sum_apply]
  --> ⊢ ∑ d ∈ s, (B (a d • f d)) (∑ j ∈ t, b j • g j) = ∑ i ∈ s, ∑ j ∈ t, a i * (B (f i)) (g j) * b j
  simp only [map_sum, map_smul, LinearMap.smul_apply, smul_eq_mul]
  --> ⊢ ∑ x ∈ s, ∑ x_1 ∈ t, b x_1 * (a x * (B (f x)) (g x_1)) = ∑ i ∈ s, ∑ j ∈ t, a i * (B (f i)) (g j) * b j
  exact sum_congr rfl fun i _ => sum_congr rfl fun j _ => by ring
lemma bil_left {ι : Type*} (B : Sw →ₗ[ℝ] Sw →ₗ[ℝ] ℝ) (s : Finset ι) (a : ι → ℝ) (f : ι → Sw) (g : Sw) :
    B (∑ i ∈ s, a i • f i) g = ∑ i ∈ s, a i * B (f i) g := by simp
lemma bil_right {ι : Type*} (B : Sw →ₗ[ℝ] Sw →ₗ[ℝ] ℝ) (s : Finset ι) (a : ι → ℝ) (f : ι → Sw) (g : Sw) :
    B g (∑ i ∈ s, a i • f i) = ∑ i ∈ s, a i * B g (f i) := by simp

/-! ### The dual bound on the kinetic energy -/
section
open FourierTransform
def cx : Sw →L[ℝ] SchwartzMap Space ℂ := SchwartzMap.postcompCLM Complex.ofRealCLM
lemma cx_ap (f : Sw) (x : Space) : cx f x = f x := rfl
def ft : Sw →L[ℝ] SchwartzMap Space ℂ := (SchwartzMap.fourierTransformCLM ℝ).comp cx
lemma ft_eq (f : Sw) : ft f = 𝓕 (cx f) := rfl
lemma planch (f : Sw) : ∫ w, ‖ft f w‖ ^ 2 = ip f f := by
  rw [ft_eq, SchwartzMap.integral_norm_sq_fourier]; /-> ⊢ ∫ (x : Space), ‖(cx f) x‖ ^ 2 = (ip f) f -/ simp [cx_ap, ip_def, ← sq]
lemma ft_int (f : Sw) : Integrable fun w => ‖ft f w‖ ^ 2 :=
  ((ft f).memLp 2).integrable_norm_pow (by norm_num)
lemma ft_D (k : Fin 3) (f : Sw) (w : Space) : ‖ft (D k f) w‖ ^ 2 = 4 * π ^ 2 * w k ^ 2 * ‖ft f w‖ ^ 2 := …  -- left out, as it's proved elsewhere

lemma cgauss {b : ℝ} (hb : 0 < b) (w : Space) :
    ∫ v : Space, Complex.exp (-(b : ℂ) * ‖v‖ ^ 2 + (-2 * π * Complex.I) * inner ℝ w v) = (c32 b * exp (-(π ^ 2 * ‖w‖ ^ 2) / b) : ℝ) := by
  rw [GaussianFourier.integral_cexp_neg_mul_sq_norm_add (by simpa using hb), c32_eq hb, Complex.ofReal_mul,
    Complex.ofReal_cpow (by positivity)]
  --> ⊢ (↑π / ↑b) ^ (↑(Module.finrank ℝ Space) / 2) * Complex.exp ((-2 * ↑π * Complex.I) ^ 2 * ↑‖w‖ ^ 2 / (4 * ↑b)) = ↑(π / b) ^ ↑(3 / 2) * ↑(rexp (-(π ^ 2 * ‖w‖ ^ 2) / b))
  push_cast; congr 2
  --> ⊢ ↑(Module.finrank ℝ Space) / 2 = 3 / 2
  · simp
  --> ⊢ (-2 * ↑π * Complex.I) ^ 2 * ↑‖w‖ ^ 2 / (4 * ↑b) = -(↑π ^ 2 * ↑‖w‖ ^ 2) / ↑b
  · simp [mul_pow]; /-> ⊢ -(2 ^ 2 * ↑π ^ 2 * ↑‖w‖ ^ 2) / (4 * ↑b) = -(↑π ^ 2 * ↑‖w‖ ^ 2) / ↑b -/ ring

lemma ft_G {s : ℝ} (hs : 0 < s) (z w : Space) :
    ft (G s z) w = c32 s * Complex.exp (-(π ^ 2 * ‖w‖ ^ 2) / s - 2 * π * Complex.I * inner ℝ z w) := by
  rw [ft_eq, SchwartzMap.fourier_coe, Real.fourier_eq', ← integral_add_right_eq_self _ z]
  --> ⊢ ∫ (x : Space), Complex.exp (↑(-2 * π * inner ℝ (x + z) w) * Complex.I) • (cx (G s z)) (x + z) ∂volume = …
  have := congrArg (· * Complex.exp (-(2 * π * Complex.I * inner ℝ z w))) (cgauss hs w)
  --> this : (∫ (v : Space), Complex.exp (-↑s * ↑‖v‖ ^ 2 + -2 * ↑π * Complex.I * ↑(inner ℝ w v))) * Complex.exp (-(2 * ↑π * Complex.I * ↑(inner ℝ z w))) = ↑(c32 s * rexp (-(π ^ 2 * ‖w‖ ^ 2) / s)) * Complex.exp (-(2 * ↑π * Complex.I * ↑(inner ℝ z w)))
  simp only [← integral_mul_const] at this
  --> this : ∫ (a : Space), Complex.exp (-↑s * ↑‖a‖ ^ 2 + -2 * ↑π * Complex.I * ↑(inner ℝ w a)) * … = …
  convert this using 1
  --> ⊢ … = ∫ (a : Space), Complex.exp (-↑s * ↑‖a‖ ^ 2 + -2 * ↑π * Complex.I * ↑(inner ℝ w a)) * Complex.exp (-(2 * ↑π * Complex.I * ↑(inner ℝ z w)))
  · congr 1; ext v
    --> v : Space
    --> ⊢ Complex.exp (↑(-2 * π * inner ℝ (v + z) w) * Complex.I) • (cx (G s z)) (v + z) = Complex.exp (-↑s * ↑‖v‖ ^ 2 + -2 * ↑π * Complex.I * ↑(inner ℝ w v)) * …
    simp [cx_ap, G_apply hs, gs, ← Complex.exp_add, inner_add_left, real_inner_comm v w]; congr 1; /-> ⊢ -(2 * ↑π * (↑(inner ℝ v w) + ↑(inner ℝ z w)) * Complex.I) + -(↑s * ↑‖v‖ ^ 2) = -(↑s * ↑‖v‖ ^ 2) + -(2 * ↑π * Complex.I * ↑(inner ℝ v w)) + -… -/ ring
  --> ⊢ … = ↑(c32 s * rexp (-(π ^ 2 * ‖w‖ ^ 2) / s)) * Complex.exp (-(2 * ↑π * Complex.I * ↑(inner ℝ z w)))
  · push_cast; rw [sub_eq_add_neg, Complex.exp_add]; /-> ⊢ ↑(c32 s) * (Complex.exp (-(↑π ^ 2 * ↑‖w‖ ^ 2) / ↑s) * …) = ↑(c32 s) * Complex.exp (-(↑π ^ 2 * ↑‖w‖ ^ 2) / ↑s) * Complex.exp (-(2 * ↑π * Complex.I * ↑(inner ℝ z w))) -/ ring

def heat (s t τ d : ℝ) : ℝ := c32 s * c32 t * (c32 (π ^ 2 * (1 / s + 1 / t + τ)) * exp (-d / (1 / s + 1 / t + τ)))

lemma heat_eq {s t τ : ℝ} (hs : 0 < s) (ht : 0 < t) (hτ : 0 ≤ τ) (z y : Space) :
    ∫ w, exp (-τ * (π ^ 2 * ‖w‖ ^ 2)) * inner ℝ (ft (G s z) w) (ft (G t y) w) = heat s t τ (‖z - y‖ ^ 2) := by
  have hb : 0 < π ^ 2 * (1 / s + 1 / t + τ) := by positivity
  have h := congrArg RCLike.re (cgauss hb (y - z))
  --> h : RCLike.re (∫ (v : Space), Complex.exp (-↑(π ^ 2 * (1 / s + 1 / t + τ)) * ↑‖v‖ ^ 2 + -2 * ↑π * Complex.I * ↑(inner ℝ (y - z) v))) = RCLike.re ↑(c32 (π ^ 2 * (1 / s + 1 / t + τ)) * rexp (-(π ^ 2 * ‖y - z‖ ^ 2) / (π ^ 2 * (1 / s + 1 / t + τ))))
  rw [← integral_re (GaussianFourier.integrable_cexp_neg_mul_sq_norm_add (by rw [Complex.ofReal_re]; exact hb) _ _)] at h
  --> h : ∫ (x : Space), RCLike.re (Complex.exp (-↑(π ^ 2 * (1 / s + 1 / t + τ)) * ↑‖x‖ ^ 2 + -2 * ↑π * Complex.I * ↑(inner ℝ (y - z) x))) = …
  rw [RCLike.re_to_complex, Complex.ofReal_re, neg_div, mul_div_mul_left _ _ (by positivity), norm_sub_rev, ← neg_div] at h
  --> h : … = c32 (π ^ 2 * (1 / s + 1 / t + τ)) * rexp (-‖z - y‖ ^ 2 / (1 / s + 1 / t + τ))
  rw [heat, ← h, ← integral_const_mul]
  --> ⊢ … = ∫ (a : Space), c32 s * c32 t * RCLike.re (Complex.exp (-↑(π ^ 2 * (1 / s + 1 / t + τ)) * ↑‖a‖ ^ 2 + -2 * ↑π * Complex.I * ↑(inner ℝ (y - z) a)))
  congr 1; ext w
  --> w : Space
  --> ⊢ … = c32 s * c32 t * RCLike.re (Complex.exp (-↑(π ^ 2 * (1 / s + 1 / t + τ)) * ↑‖w‖ ^ 2 + -2 * ↑π * Complex.I * ↑(inner ℝ (y - z) w)))
  rw [ft_G hs, ft_G ht, Complex.inner, RCLike.re_to_complex, ← Complex.re_ofReal_mul, ← Complex.re_ofReal_mul]
  --> ⊢ (↑(rexp (-τ * (π ^ 2 * ‖w‖ ^ 2))) * (↑(c32 t) * Complex.exp (-(↑π ^ 2 * ↑‖w‖ ^ 2) / ↑t - 2 * ↑π * Complex.I * ↑(inner ℝ y w)) * (starRingEnd ℂ) (↑(c32 s) * Complex.exp (-(↑π ^ 2 * ↑‖w‖ ^ 2) / ↑s - 2 * ↑π * Complex.I * ↑(inner ℝ z w))))).re = (↑(c32 s * c32 t) * Complex.exp …).re
  congr 1
  --> ⊢ ↑(rexp (-τ * (π ^ 2 * ‖w‖ ^ 2))) * … = ↑(c32 s * c32 t) * …
  rw [map_mul, ← Complex.exp_conj]
  --> ⊢ ↑(rexp (-τ * (π ^ 2 * ‖w‖ ^ 2))) * (… * ((starRingEnd ℂ) ↑(c32 s) * Complex.exp ((starRingEnd ℂ) …))) = …
  simp only [map_sub, map_div₀, map_neg, map_mul, map_pow, Complex.conj_ofReal, Complex.conj_I, map_ofNat, inner_sub_left]
  --> ⊢ ↑(rexp (-τ * (π ^ 2 * ‖w‖ ^ 2))) * (… * (↑(c32 s) * Complex.exp (-(↑π ^ 2 * ↑‖w‖ ^ 2) / ↑s - 2 * ↑π * -Complex.I * ↑(inner ℝ z w)))) = ↑(c32 s * c32 t) * Complex.exp (… + -2 * ↑π * Complex.I * ↑(inner ℝ y w - inner ℝ z w))
  push_cast
  --> ⊢ Complex.exp (-↑τ * (↑π ^ 2 * ↑‖w‖ ^ 2)) * … = ↑(c32 s) * ↑(c32 t) * Complex.exp (-(↑π ^ 2 * (1 / ↑s + 1 / ↑t + ↑τ)) * ↑‖w‖ ^ 2 + -2 * ↑π * Complex.I * (↑(inner ℝ y w) - ↑(inner ℝ z w)))
  rw [show ∀ a b c d e : ℂ, Complex.exp a * (b * Complex.exp c * (d * Complex.exp e)) = d * b * Complex.exp (a + c + e) by
    intros; simp only [Complex.exp_add]; /-> a✝ b✝ c✝ d✝ e✝ : ℂ  ⊢ Complex.exp a✝ * (b✝ * Complex.exp c✝ * (d✝ * Complex.exp e✝)) = d✝ * b✝ * (Complex.exp a✝ * Complex.exp c✝ * Complex.exp e✝) -/ ring]
  --> ⊢ ↑(c32 s) * ↑(c32 t) * Complex.exp (-↑τ * (↑π ^ 2 * ↑‖w‖ ^ 2) + … + …) = …
  congr 2; /-> ⊢ -↑τ * (↑π ^ 2 * ↑‖w‖ ^ 2) + (-(↑π ^ 2 * ↑‖w‖ ^ 2) / ↑t - 2 * ↑π * Complex.I * ↑(inner ℝ y w)) + (-(↑π ^ 2 * ↑‖w‖ ^ 2) / ↑s - 2 * ↑π * -Complex.I * ↑(inner ℝ z w)) = -(↑π ^ 2 * (1 / ↑s + 1 / ↑t + ↑τ)) * ↑‖w‖ ^ 2 + -2 * ↑π * Complex.I * (↑(inner ℝ y w) - ↑(inner ℝ z w)) -/ ring

lemma yukawa (n m : ℕ) (s y : ℕ → ℝ) (z : ℕ → Space) (c τ : ℕ → ℝ) (α κ : ℝ) (hα : 0 < α) (hκ : 0 < κ)
    (hs : ∀ k < n, 0 < s k) (hτ : ∀ j < m, 0 ≤ τ j)
    (h : ∀ q : ℝ, 0 ≤ q → 1 / (2 * α * q + κ) ≤ ∑ j ∈ range m, c j * exp (-τ j * q)) (e : Sw) :
    2 * ip (∑ k ∈ range n, y k • G (s k) (z k)) e ≤ α * kin e e + κ * ip e e +
      ∑ k ∈ range n, ∑ l ∈ range n, y k * (∑ j ∈ range m, c j * heat (s k) (s l) (τ j) (‖z k - z l‖ ^ 2)) * y l := by
  set F := ∑ k ∈ range n, y k • G (s k) (z k) with hF
  --> ⊢ 2 * (ip F) e ≤ …
  let u (k l j : ℕ) (w : Space) := exp (-τ j * (π ^ 2 * ‖w‖ ^ 2)) * inner ℝ (ft (G (s k) (z k)) w) (ft (G (s l) (z l)) w)
  have hu : ∀ k ∈ range n, ∀ l ∈ range n, ∀ j ∈ range m, HasInt volume (u k l j) (heat (s k) (s l) (τ j) (‖z k - z l‖ ^ 2)) := by
    intro k hk l hl j hj
    --> k : ℕ;  hk : k ∈ range n;  l : ℕ;  hl : l ∈ range n;  j : ℕ;  hj : j ∈ range m
    have h1 := hs k (mem_range.1 hk); have h2 := hs l (mem_range.1 hl); have h3 := hτ j (mem_range.1 hj)
    --> h1 : 0 < s k;  h2 : 0 < s l;  h3 : 0 ≤ τ j
    exact .of_ne (heat_eq h1 h2 h3 _ _) (by unfold heat c32; /-> ⊢ π / s k * √(π / s k) * (π / s l * √(π / s l)) * (π / (π ^ 2 * (1 / s k + 1 / s l + τ j)) * √(π / (π ^ 2 * (1 / s k + 1 / s l + τ j))) * rexp (-‖z k - z l‖ ^ 2 / (1 / s k + 1 / s l + τ j))) ≠ 0 -/ positivity)
  have hp (f : Sw) : HasInt volume (fun w => ‖ft f w‖ ^ 2) (ip f f) := ⟨ft_int f, planch f⟩
  have hR := ((((HasInt.sum univ fun k _ => hp (D k e)).cmul 2⁻¹).cmul α).add ((hp e).cmul κ)).add
    (HasInt.sum _ fun k hk => HasInt.sum _ fun l hl => ((HasInt.sum _ fun j hj => (hu k hk l hl j hj).cmul (c j)).cmul (y k)).mulc (y l))
  --> hR : HasInt volume (fun x => α * (2⁻¹ * ∑ i, ‖(ft ((D i) e)) x‖ ^ 2) + κ * ‖(ft e) x‖ ^ 2 + ∑ i ∈ range n, ∑ i_1 ∈ range n, (y i * ∑ i_2 ∈ range m, c i_2 * u i i_1 i_2 x) * y i_1) (α * (2⁻¹ * ∑ i, (ip ((D i) e)) ((D i) e)) + κ * (ip e) e + ∑ i ∈ range n, ∑ i_1 ∈ range n, (y i * ∑ i_2 ∈ range m, c i_2 * heat (s i) (s i_1) (τ i_2) (‖z i - z i_1‖ ^ 2)) * y i_1)
  have := (((hp (F + e)).sub (hp F)).sub (hp e)).le hR (fun w => by
    --> w : Space
    --> ⊢ ‖(ft (F + e)) w‖ ^ 2 - ‖(ft F) w‖ ^ 2 - ‖(ft e) w‖ ^ 2 ≤ α * (2⁻¹ * ∑ i, ‖(ft ((D i) e)) w‖ ^ 2) + κ * ‖(ft e) w‖ ^ 2 + ∑ i ∈ range n, ∑ i_1 ∈ range n, (y i * ∑ i_2 ∈ range m, c i_2 * u i i_1 i_2 w) * y i_1
    have hq := h (π ^ 2 * ‖w‖ ^ 2) (by positivity)
    --> hq : 1 / (2 * α * (π ^ 2 * ‖w‖ ^ 2) + κ) ≤ ∑ j ∈ range m, c j * rexp (-τ j * (π ^ 2 * ‖w‖ ^ 2))
    have e1 : ∑ k ∈ range n, ∑ l ∈ range n, y k * (∑ j ∈ range m, c j * u k l j w) * y l =
        (∑ j ∈ range m, c j * exp (-τ j * (π ^ 2 * ‖w‖ ^ 2))) * ‖ft F w‖ ^ 2 := by
      have : ft F w = ∑ k ∈ range n, y k • ft (G (s k) (z k)) w := by simp [hF]
      rw [← real_inner_self_eq_norm_sq (ft F w), this, sum_inner, mul_sum]
      --> ⊢ … = ∑ i ∈ range n, … * inner ℝ (y i • (ft (G (s i) (z i))) w) (∑ k ∈ range n, y k • (ft (G (s k) (z k))) w)
      refine sum_congr rfl fun k _ => ?_
      --> k : ℕ;  x✝ : k ∈ range n  ⊢ … = … * inner ℝ (y k • (ft (G (s k) (z k))) w) …
      rw [inner_sum, mul_sum]
      --> ⊢ … = ∑ i ∈ range n, … * inner ℝ (y k • (ft (G (s k) (z k))) w) (y i • (ft (G (s i) (z i))) w)
      refine sum_congr rfl fun l _ => ?_
      --> l : ℕ;  x✝ : l ∈ range n
      --> ⊢ … = … * inner ℝ (y k • (ft (G (s k) (z k))) w) (y l • (ft (G (s l) (z l))) w)
      simp only [u, ← mul_assoc (c _), ← sum_mul, real_inner_smul_left, real_inner_smul_right]; /-> ⊢ y k * ((∑ i ∈ range m, c i * rexp (-τ i * (π ^ 2 * ‖w‖ ^ 2))) * inner ℝ ((ft (G (s k) (z k))) w) ((ft (G (s l) (z l))) w)) * y l = … * (y l * (y k * inner ℝ ((ft (G (s k) (z k))) w) ((ft (G (s l) (z l))) w))) -/ ring
    have e2 : α * (2⁻¹ * ∑ k, ‖ft (D k e) w‖ ^ 2) + κ * ‖ft e w‖ ^ 2 = (2 * α * (π ^ 2 * ‖w‖ ^ 2) + κ) * ‖ft e w‖ ^ 2 := by
      simp only [ft_D, Fin.sum_univ_three, nsq w]; /-> ⊢ α * (2⁻¹ * (4 * π ^ 2 * w.ofLp 0 ^ 2 * ‖(ft e) w‖ ^ 2 + 4 * π ^ 2 * w.ofLp 1 ^ 2 * ‖(ft e) w‖ ^ 2 + 4 * π ^ 2 * w.ofLp 2 ^ 2 * ‖(ft e) w‖ ^ 2)) + κ * ‖(ft e) w‖ ^ 2 = (2 * α * (π ^ 2 * (w.ofLp 0 ^ 2 + w.ofLp 1 ^ 2 + w.ofLp 2 ^ 2)) + κ) * ‖(ft e) w‖ ^ 2 -/ ring
    have hA : 0 < 2 * α * (π ^ 2 * ‖w‖ ^ 2) + κ := by positivity
    rw [e1, e2]
    --> ⊢ … ≤ (2 * α * (π ^ 2 * ‖w‖ ^ 2) + κ) * ‖(ft e) w‖ ^ 2 + (∑ j ∈ range m, c j * rexp (-τ j * (π ^ 2 * ‖w‖ ^ 2))) * ‖(ft F) w‖ ^ 2
    generalize 2 * α * (π ^ 2 * ‖w‖ ^ 2) + κ = A at *
    --> A : ℝ;  hq : 1 / A ≤ ∑ j ∈ range m, c j * rexp (-τ j * (π ^ 2 * ‖w‖ ^ 2))
    --> e2 : α * (2⁻¹ * ∑ k, ‖(ft ((D k) e)) w‖ ^ 2) + κ * ‖(ft e) w‖ ^ 2 = A * ‖(ft e) w‖ ^ 2;  hA : 0 < A
    --> ⊢ … ≤ A * ‖(ft e) w‖ ^ 2 + …
    have h3 : ‖ft (F + e) w‖ ^ 2 ≤ (‖ft F w‖ + ‖ft e w‖) ^ 2 := by
      gcongr; rw [map_add]; /-> ⊢ ‖(ft F + ft e) w‖ ≤ ‖(ft F) w‖ + ‖(ft e) w‖ -/ exact norm_add_le _ _
    have h4 := mul_le_mul_of_nonneg_right hq (sq_nonneg ‖ft F w‖)
    --> h4 : 1 / A * ‖(ft F) w‖ ^ 2 ≤ (∑ j ∈ range m, c j * rexp (-τ j * (π ^ 2 * ‖w‖ ^ 2))) * ‖(ft F) w‖ ^ 2
    have h5 := amgm hA ‖ft e w‖ ‖ft F w‖
    --> h5 : 2 * ‖(ft e) w‖ * ‖(ft F) w‖ ≤ A * ‖(ft e) w‖ ^ 2 + 1 / A * ‖(ft F) w‖ ^ 2
    nlinarith)
  --> this : (ip (F + e)) (F + e) - (ip F) F - (ip e) e ≤ α * (2⁻¹ * ∑ i, (ip ((D i) e)) ((D i) e)) + κ * (ip e) e + ∑ i ∈ range n, ∑ i_1 ∈ range n, (y i * ∑ i_2 ∈ range m, c i_2 * heat (s i) (s i_1) (τ i_2) (‖z i - z i_1‖ ^ 2)) * y i_1
  simp only [map_add, LinearMap.add_apply, ip_comm e F] at this
  --> this : (ip F) F + (ip F) e + ((ip F) e + (ip e) e) - (ip F) F - (ip e) e ≤ …
  rw [kin_def]; /-> ⊢ 2 * (ip F) e ≤ α * (2⁻¹ * ∑ k, (ip ((D k) e)) ((D k) e)) + κ * (ip e) e + … -/ linarith
end
end Sol
end

/-! ## Many-body sums of squares; the Poincaré and Hardy inequalities -/
noncomputable section
namespace Sol
open MeasureTheory Real Finset
open BoundedContinuousFunction Function

section generic
variable {X : Type} [MetricSpace X] [MeasurableSpace X] [BorelSpace X] [SecondCountableTopology X]
  (ν : Measure X) [IsProbabilityMeasure ν] {N : ℕ}

def In : (X →ᵇ ℝ) →ₗ[ℝ] ℝ where
  toFun F := ∫ x, F x ∂ν
  map_add' F H := integral_add (F.integrable _) (H.integrable _)
  map_smul' c F := integral_const_mul c _
lemma In_def (F : X →ᵇ ℝ) : In ν F = ∫ x, F x ∂ν := rfl
lemma In_mono {F H : X →ᵇ ℝ} (h : ∀ x, F x ≤ H x) : In ν F ≤ In ν H :=
  integral_mono (F.integrable _) (H.integrable _) h
lemma In_sq (F : X →ᵇ ℝ) : 0 ≤ In ν (F * F) := integral_nonneg fun _ => mul_self_nonneg _

def Ex : ((Fin N → X) →ᵇ ℝ) →ₗ[ℝ] ℝ := In (Measure.pi fun _ : Fin N => ν)
lemma Ex_def (F : (Fin N → X) →ᵇ ℝ) : Ex ν F = ∫ x, F x ∂(Measure.pi fun _ : Fin N => ν) := rfl
lemma Ex_mono {F H : (Fin N → X) →ᵇ ℝ} (h : ∀ x, F x ≤ H x) : Ex ν F ≤ Ex ν H := In_mono _ h
lemma Ex_sq (F : (Fin N → X) →ᵇ ℝ) : 0 ≤ Ex ν (F * F) := In_sq _ F

def sl (i : Fin N) (F : (Fin N → X) →ᵇ ℝ) (x : Fin N → X) : X →ᵇ ℝ :=
  F.compContinuous ⟨update x i, by fun_prop⟩
@[simp] lemma sl_ap (i : Fin N) (F : (Fin N → X) →ᵇ ℝ) (x y) : sl i F x y = F (update x i y) := rfl

def Ei (i : Fin N) : ((Fin N → X) →ᵇ ℝ) →ₗ[ℝ] ((Fin N → X) →ᵇ ℝ) where
  toFun F := ofNormedAddCommGroup (fun x => ∫ y, F (update x i y) ∂ν)
    (continuous_of_dominated (bound := fun _ => ‖F‖) (fun x => (sl i F x).continuous.aestronglyMeasurable)
      (fun x => .of_forall fun y => F.norm_coe_le_norm _) (integrable_const _) (.of_forall fun y => by fun_prop))
    (‖F‖ * ν.real Set.univ) (fun x => norm_integral_le_of_norm_le_const (.of_forall fun y => F.norm_coe_le_norm _))
  map_add' F H := by ext x; /-> x : Fin N → X  ⊢ (ofNormedAddCommGroup (fun x => ∫ (y : X), (F + H) (update x i y) ∂ν) ⋯ (‖F + H‖ * ν.real Set.univ) ⋯) x = (ofNormedAddCommGroup (fun x => ∫ (y : X), F (update x i y) ∂ν) ⋯ (‖F‖ * ν.real Set.univ) ⋯ + ofNormedAddCommGroup (fun x => ∫ (y : X), H (update x i y) ∂ν) ⋯ (‖H‖ * ν.real Set.univ) ⋯) x -/ exact integral_add ((sl i F x).integrable _) ((sl i H x).integrable _)
  map_smul' c F := by ext x; /-> x : Fin N → X  ⊢ (ofNormedAddCommGroup (fun x => ∫ (y : X), (c • F) (update x i y) ∂ν) ⋯ (‖c • F‖ * ν.real Set.univ) ⋯) x = ((RingHom.id ℝ) c • ofNormedAddCommGroup (fun x => ∫ (y : X), F (update x i y) ∂ν) ⋯ (‖F‖ * ν.real Set.univ) ⋯) x -/ exact integral_const_mul c _
lemma Ei_ap (i : Fin N) (F : (Fin N → X) →ᵇ ℝ) (x) : Ei ν i F x = ∫ y, F (update x i y) ∂ν := rfl

def lf (i : Fin N) : (X →ᵇ ℝ) →ₗ[ℝ] ((Fin N → X) →ᵇ ℝ) where
  toFun u := u.compContinuous ⟨fun x => x i, by fun_prop⟩
  map_add' _ _ := rfl
  map_smul' _ _ := rfl
@[simp] lemma lf_ap (i : Fin N) (u : X →ᵇ ℝ) (x) : lf i u x = u (x i) := rfl

lemma Ex_Ei (i : Fin N) (F : (Fin N → X) →ᵇ ℝ) : Ex ν (Ei ν i F) = Ex ν F := by
  have hc : Continuous fun p : (Fin N → X) × X => update p.1 i p.2 := by fun_prop
  have h : Measure.pi (fun _ : Fin N => ν) = ((Measure.pi fun _ : Fin N => ν).prod ν).map fun p => update p.1 i p.2 := by
    refine Measure.pi_eq fun s hs => ?_
    --> s : Fin N → Set X;  hs : ∀ (i : Fin N), MeasurableSet (s i)
    --> ⊢ (Measure.map (fun p => update p.1 i p.2) ((Measure.pi fun x => ν).prod ν)) (Set.univ.pi s) = ∏ i, ν (s i)
    rw [Measure.map_apply hc.measurable (.univ_pi hs)]
    --> ⊢ ((Measure.pi fun x => ν).prod ν) ((fun p => update p.1 i p.2) ⁻¹' Set.univ.pi s) = ∏ i, ν (s i)
    have : (fun p : (Fin N → X) × X => update p.1 i p.2) ⁻¹' Set.univ.pi s = Set.univ.pi (update s i Set.univ) ×ˢ s i := by
      ext p
      --> p : (Fin N → X) × X
      --> ⊢ p ∈ (fun p => update p.1 i p.2) ⁻¹' Set.univ.pi s ↔ p ∈ Set.univ.pi (update s i Set.univ) ×ˢ s i
      simp only [Set.mem_preimage, Set.mem_univ_pi, Set.mem_prod]
      --> ⊢ (∀ (i_1 : Fin N), update p.1 i p.2 i_1 ∈ s i_1) ↔ (∀ (i_1 : Fin N), p.1 i_1 ∈ update s i Set.univ i_1) ∧ p.2 ∈ s i
      constructor
      --> ⊢ (∀ (i_1 : Fin N), update p.1 i p.2 i_1 ∈ s i_1) → (∀ (i_1 : Fin N), p.1 i_1 ∈ update s i Set.univ i_1) ∧ p.2 ∈ s i
      · intro h; refine ⟨fun j => ?_, by simpa using h i⟩
        --> h : ∀ (i_1 : Fin N), update p.1 i p.2 i_1 ∈ s i_1;  j : Fin N  ⊢ p.1 j ∈ update s i Set.univ j
        by_cases e : j = i
        --> e : j = i
        · simp [e]
        --> e : ¬j = i
        · simpa [e] using h j
      --> ⊢ … → ∀ (i_1 : Fin N), update p.1 i p.2 i_1 ∈ s i_1
      · intro h j
        --> h : (∀ (i_1 : Fin N), p.1 i_1 ∈ update s i Set.univ i_1) ∧ p.2 ∈ s i;  j : Fin N
        --> ⊢ update p.1 i p.2 j ∈ s j
        by_cases e : j = i
        --> e : j = i
        · simp [e, h.2]
        --> e : ¬j = i
        · simpa [e] using h.1 j
    rw [this, Measure.prod_prod, Measure.pi_pi, ← prod_erase_mul univ _ (mem_univ i), ← prod_erase_mul univ _ (mem_univ i)]
    --> ⊢ (∏ x ∈ univ.erase i, ν (update s i Set.univ x)) * ν (update s i Set.univ i) * ν (s i) = (∏ x ∈ univ.erase i, ν (s x)) * ν (s i)
    simp only [update_self, measure_univ, mul_one]
    --> ⊢ (∏ x ∈ univ.erase i, ν (update s i Set.univ x)) * ν (s i) = (∏ x ∈ univ.erase i, ν (s x)) * ν (s i)
    congr 1; /-> ⊢ ∏ x ∈ univ.erase i, ν (update s i Set.univ x) = ∏ x ∈ univ.erase i, ν (s x) -/ exact prod_congr rfl fun j hj => by rw [update_of_ne (ne_of_mem_erase hj)]
  --> h : (Measure.pi fun x => ν) = Measure.map (fun p => update p.1 i p.2) ((Measure.pi fun x => ν).prod ν)
  conv_rhs => rw [Ex_def, h, integral_map hc.aemeasurable F.continuous.aestronglyMeasurable]
  --> ⊢ (Ex ν) ((Ei ν i) F) = ∫ (x : (Fin N → X) × X), F (update x.1 i x.2) ∂(Measure.pi fun x => ν).prod ν
  exact (integral_prod _ ((F.compContinuous ⟨_, hc⟩).integrable _)).symm

lemma swap_int (i j : Fin N) (F : (Fin N → X) →ᵇ ℝ) (x) :
    ∫ y, ∫ z, F (update (update x i y) j z) ∂ν ∂ν = ∫ z, ∫ y, F (update (update x i y) j z) ∂ν ∂ν :=
  integral_integral_swap ((F.compContinuous ⟨fun p : X × X => update (update x i p.1) j p.2, by fun_prop⟩).integrable _)

lemma Ei_comm {i j : Fin N} (h : i ≠ j) (F : (Fin N → X) →ᵇ ℝ) : Ei ν i (Ei ν j F) = Ei ν j (Ei ν i F) := by
  ext x; simp only [Ei_ap]; rw [swap_int]; /-> x : Fin N → X  ⊢ ∫ (z : X), ∫ (y : X), F (update (update x i y) j z) ∂ν ∂ν = ∫ (y : X), ∫ (y_1 : X), F (update (update x j y) i y_1) ∂ν ∂ν -/ simp only [update_comm h]

lemma Ei_lf {i j : Fin N} (h : j ≠ i) (u : X →ᵇ ℝ) (F : (Fin N → X) →ᵇ ℝ) : Ei ν i (lf j u * F) = lf j u * Ei ν i F := by
  ext x; /-> x : Fin N → X  ⊢ ((Ei ν i) ((lf j) u * F)) x = ((lf j) u * (Ei ν i) F) x -/ simp [Ei_ap, h, integral_const_mul]

lemma Ex_proj (i : Fin N) (F H : (Fin N → X) →ᵇ ℝ) : Ex ν (F * Ei ν i H) = Ex ν (Ei ν i F * Ei ν i H) := by
  rw [← Ex_Ei ν i]; congr 1; ext x; /-> x : Fin N → X  ⊢ ((Ei ν i) (F * (Ei ν i) H)) x = ((Ei ν i) F * (Ei ν i) H) x -/ simp [Ei_ap, integral_mul_const]

lemma Ex_defect (i : Fin N) (F : (Fin N → X) →ᵇ ℝ) :
    Ex ν ((F - Ei ν i F) * (F - Ei ν i F)) = Ex ν (F * F) - Ex ν (Ei ν i F * Ei ν i F) := by
  simp only [mul_sub, sub_mul, map_sub, mul_comm (Ei ν i F) F, Ex_proj ν i F]; /-> ⊢ … - ((Ex ν) ((Ei ν i) F * (Ei ν i) F) - (Ex ν) ((Ei ν i) F * (Ei ν i) F)) = (Ex ν) (F * F) - (Ex ν) ((Ei ν i) F * (Ei ν i) F) -/ ring

lemma efron (F : (Fin 3 → X) →ᵇ ℝ) :
    Ex ν (F * F) - Ex ν F ^ 2 ≤ ∑ i, (Ex ν (F * F) - Ex ν (Ei ν i F * Ei ν i F)) := by
  have k (i j : Fin 3) (h : i ≠ j) (F : (Fin 3 → X) →ᵇ ℝ) :
      Ex ν (Ei ν j F * Ei ν j F) - Ex ν (Ei ν i (Ei ν j F) * Ei ν i (Ei ν j F)) ≤ Ex ν (F * F) - Ex ν (Ei ν i F * Ei ν i F) := by
    rw [← Ex_defect, ← Ex_defect, Ei_comm ν h, ← map_sub]
    --> ⊢ (Ex ν) ((Ei ν j) (F - (Ei ν i) F) * (Ei ν j) (F - (Ei ν i) F)) ≤ (Ex ν) ((F - (Ei ν i) F) * (F - (Ei ν i) F))
    have := Ex_sq ν ((F - Ei ν i F) - Ei ν j (F - Ei ν i F))
    --> this : 0 ≤ (Ex ν) ((F - (Ei ν i) F - (Ei ν j) (F - (Ei ν i) F)) * (F - (Ei ν i) F - (Ei ν j) (F - (Ei ν i) F)))
    rw [Ex_defect] at this; /-> this : 0 ≤ (Ex ν) ((F - (Ei ν i) F) * (F - (Ei ν i) F)) - (Ex ν) ((Ei ν j) (F - (Ei ν i) F) * (Ei ν j) (F - (Ei ν i) F)) -/ linarith
  have c : ∀ x, Ei ν 0 (Ei ν 1 (Ei ν 2 F)) x = ∫ a, ∫ b, ∫ c, F ![a, b, c] ∂ν ∂ν ∂ν := by
    intro x
    --> x : Fin 3 → X
    have (a b c : X) : update (update (update x 0 a) 1 b) 2 c = ![a, b, c] := by ext i; /-> i : Fin 3  ⊢ update (update (update x 0 a) 1 b) 2 c i = ![a, b, c] i -/ fin_cases i <;> simp
    simp only [Ei_ap, this]
  have e : Ex ν F ^ 2 = Ex ν (Ei ν 0 (Ei ν 1 (Ei ν 2 F)) * Ei ν 0 (Ei ν 1 (Ei ν 2 F))) := by
    rw [← Ex_Ei ν 2 F, ← Ex_Ei ν 1, ← Ex_Ei ν 0]
    --> ⊢ (Ex ν) ((Ei ν 0) ((Ei ν 1) ((Ei ν 2) F))) ^ 2 = …
    simp [Ex_def, c, sq]
  rw [Fin.sum_univ_three]
  --> ⊢ (Ex ν) (F * F) - (Ex ν) F ^ 2 ≤ (Ex ν) (F * F) - (Ex ν) ((Ei ν 0) F * (Ei ν 0) F) + ((Ex ν) (F * F) - (Ex ν) ((Ei ν 1) F * (Ei ν 1) F)) + ((Ex ν) (F * F) - (Ex ν) ((Ei ν 2) F * (Ei ν 2) F))
  linarith [k 0 1 (by decide) (Ei ν 2 F), k 0 2 (by decide) F, k 1 2 (by decide) F]

variable (Ψ : (Fin N → X) →ᵇ ℝ)
def A1 (i : Fin N) : (X →ᵇ ℝ) →ₗ[ℝ] ((Fin N → X) →ᵇ ℝ) := Ei ν i ∘ₗ LinearMap.mulRight ℝ Ψ ∘ₗ lf i
lemma A1_def (i : Fin N) (u) : A1 ν Ψ i u = Ei ν i (lf i u * Ψ) := rfl
def A2 (i j : Fin N) (u v : X →ᵇ ℝ) := Ei ν i (Ei ν j (lf i u * (lf j v * Ψ)))
def gam : (X →ᵇ ℝ) →ₗ[ℝ] (X →ᵇ ℝ) →ₗ[ℝ] ℝ :=
  ∑ i, ((LinearMap.mul ℝ _).compl₁₂ (A1 ν Ψ i) (A1 ν Ψ i)).compr₂ (Ex ν)
lemma gam_def (u v) : gam ν Ψ u v = ∑ i, Ex ν (A1 ν Ψ i u * A1 ν Ψ i v) := by simp [gam]
lemma gam_comm (u v) : gam ν Ψ u v = gam ν Ψ v u := by simp [gam_def, mul_comm]
def bb (s : Fin N → ℝ) (u v : X →ᵇ ℝ) := ∑ i, s i • (lf i u * A1 ν Ψ i v)
def Gam (s : Fin N → ℝ) (u v u' v' : X →ᵇ ℝ) : ℝ :=
  ∑ i, ∑ j ∈ univ.erase i, s i * s j * Ex ν (A2 ν Ψ i j v u' * A2 ν Ψ i j u v')
lemma Gam_bar (s u v u' v') : Gam ν Ψ s u v u' v' = Gam ν Ψ s v u v' u' := by simp [Gam, mul_comm]

lemma Ex_b (u v) : Ex ν (Ψ * bb ν Ψ 1 u v) = gam ν Ψ u v := by
  simp only [bb, Pi.one_apply, one_smul, mul_sum, map_sum, gam_def, A1_def]
  --> ⊢ ∑ x, (Ex ν) (Ψ * ((lf x) u * (Ei ν x) ((lf x) v * Ψ))) = ∑ i, (Ex ν) ((Ei ν i) ((lf i) u * Ψ) * (Ei ν i) ((lf i) v * Ψ))
  exact sum_congr rfl fun i _ => by rw [← Ex_proj]; congr 1; /-> i : Fin N;  x✝ : i ∈ univ  ⊢ Ψ * ((lf i) u * (Ei ν i) ((lf i) v * Ψ)) = (lf i) u * Ψ * (Ei ν i) ((lf i) v * Ψ) -/ ring

lemma Ex_bb (s : Fin N → ℝ) (hs : ∀ i, s i * s i = 1) (u v u' v') :
    Ex ν (bb ν Ψ s u v * bb ν Ψ s u' v') = In ν (u * u') * gam ν Ψ v v' + Gam ν Ψ s u v u' v' := by
  rw [bb, bb, sum_mul_sum, gam_def, Gam, mul_sum, ← sum_add_distrib, map_sum]
  --> ⊢ ∑ x, (Ex ν) (∑ j, s x • ((lf x) u * (A1 ν Ψ x) v) * s j • ((lf j) u' * (A1 ν Ψ j) v')) = ∑ x, ((In ν) (u * u') * (Ex ν) ((A1 ν Ψ x) v * (A1 ν Ψ x) v') + ∑ j ∈ univ.erase x, s x * s j * (Ex ν) (A2 ν Ψ x j v u' * A2 ν Ψ x j u v'))
  refine sum_congr rfl fun i _ => ?_
  --> i : Fin N;  x✝ : i ∈ univ
  --> ⊢ (Ex ν) (∑ j, s i • ((lf i) u * (A1 ν Ψ i) v) * s j • ((lf j) u' * (A1 ν Ψ j) v')) = (In ν) (u * u') * (Ex ν) ((A1 ν Ψ i) v * (A1 ν Ψ i) v') + ∑ j ∈ univ.erase i, s i * s j * (Ex ν) (A2 ν Ψ i j v u' * A2 ν Ψ i j u v')
  rw [map_sum, ← add_sum_erase _ _ (mem_univ i)]
  --> ⊢ (Ex ν) (s i • ((lf i) u * (A1 ν Ψ i) v) * s i • ((lf i) u' * (A1 ν Ψ i) v')) + ∑ x ∈ univ.erase i, (Ex ν) (s i • ((lf i) u * (A1 ν Ψ i) v) * s x • ((lf x) u' * (A1 ν Ψ x) v')) = …
  simp only [smul_mul_smul_comm, map_smul, smul_eq_mul]
  --> ⊢ s i * s i * (Ex ν) ((lf i) u * (A1 ν Ψ i) v * ((lf i) u' * (A1 ν Ψ i) v')) + ∑ x ∈ univ.erase i, s i * s x * (Ex ν) ((lf i) u * (A1 ν Ψ i) v * ((lf x) u' * (A1 ν Ψ x) v')) = …
  congr 1
  --> ⊢ s i * s i * (Ex ν) ((lf i) u * (A1 ν Ψ i) v * ((lf i) u' * (A1 ν Ψ i) v')) = (In ν) (u * u') * (Ex ν) ((A1 ν Ψ i) v * (A1 ν Ψ i) v')
  · rw [hs, one_mul, ← Ex_Ei ν i, ← smul_eq_mul (In ν _), ← map_smul]
    --> ⊢ (Ex ν) ((Ei ν i) …) = (Ex ν) ((In ν) (u * u') • ((A1 ν Ψ i) v * (A1 ν Ψ i) v'))
    congr 1; ext x
    --> x : Fin N → X
    --> ⊢ ((Ei ν i) ((lf i) u * (A1 ν Ψ i) v * ((lf i) u' * (A1 ν Ψ i) v'))) x = ((In ν) (u * u') • ((A1 ν Ψ i) v * (A1 ν Ψ i) v')) x
    simp only [A1_def, Ei_ap, BoundedContinuousFunction.coe_mul, Pi.mul_apply, lf_ap, update_self, update_idem, BoundedContinuousFunction.coe_smul, smul_eq_mul, In_def]
    --> ⊢ ∫ (y : X), (u y * ∫ (y : X), v y * Ψ (update x i y) ∂ν) * (u' y * ∫ (y : X), v' y * Ψ (update x i y) ∂ν) ∂ν = (∫ (x : X), u x * u' x ∂ν) * ((∫ (y : X), v y * Ψ (update x i y) ∂ν) * ∫ (y : X), v' y * Ψ (update x i y) ∂ν)
    rw [← integral_mul_const (_ * _)]; congr 1; ext y; /-> y : X  ⊢ … = u y * u' y * … -/ ring
  --> ⊢ ∑ x ∈ univ.erase i, s i * s x * (Ex ν) ((lf i) u * (A1 ν Ψ i) v * ((lf x) u' * (A1 ν Ψ x) v')) = ∑ j ∈ univ.erase i, s i * s j * (Ex ν) (A2 ν Ψ i j v u' * A2 ν Ψ i j u v')
  · refine sum_congr rfl fun j hj => ?_
    --> j : Fin N;  hj : j ∈ univ.erase i
    --> ⊢ s i * s j * (Ex ν) ((lf i) u * (A1 ν Ψ i) v * ((lf j) u' * (A1 ν Ψ j) v')) = …
    have h := ne_of_mem_erase hj
    --> h : j ≠ i
    congr 1
    --> ⊢ (Ex ν) ((lf i) u * (A1 ν Ψ i) v * ((lf j) u' * (A1 ν Ψ j) v')) = (Ex ν) (A2 ν Ψ i j v u' * A2 ν Ψ i j u v')
    have : lf i u * A1 ν Ψ i v * (lf j u' * A1 ν Ψ j v') = Ei ν j (lf i u * (lf j v' * Ψ)) * Ei ν i (lf i v * (lf j u' * Ψ)) := by
      rw [Ei_lf ν h.symm, mul_left_comm (lf i v), Ei_lf ν h, A1_def, A1_def]; /-> ⊢ (lf i) u * (Ei ν i) ((lf i) v * Ψ) * ((lf j) u' * (Ei ν j) ((lf j) v' * Ψ)) = (lf i) u * (Ei ν j) ((lf j) v' * Ψ) * ((lf j) u' * (Ei ν i) ((lf i) v * Ψ)) -/ ring
    rw [this, Ex_proj, mul_comm, ← Ei_comm ν h, Ex_proj, Ei_comm ν h, Ei_comm ν h]; /-> ⊢ (Ex ν) ((Ei ν i) ((Ei ν j) ((lf i) v * ((lf j) u' * Ψ))) * (Ei ν i) ((Ei ν j) ((lf i) u * ((lf j) v' * Ψ)))) = … -/ rfl

lemma A2_anti {i j : Fin N} (h : i ≠ j) (H : ∀ x, Ψ (x ∘ Equiv.swap i j) = -Ψ x) (u v) :
    A2 ν Ψ i j u v = -A2 ν Ψ i j v u := by
  ext x
  --> x : Fin N → X  ⊢ (A2 ν Ψ i j u v) x = (-A2 ν Ψ i j v u) x
  simp only [A2, BoundedContinuousFunction.coe_neg, Pi.neg_apply, Ei_ap]
  --> ⊢ ∫ (y : X), ∫ (y_1 : X), ((lf i) u * ((lf j) v * Ψ)) (update (update x i y) j y_1) ∂ν ∂ν = -∫ (y : X), ∫ (y_1 : X), ((lf i) v * ((lf j) u * Ψ)) (update (update x i y) j y_1) ∂ν ∂ν
  rw [swap_int]; simp only [← integral_neg]
  --> ⊢ ∫ (z : X), ∫ (y : X), ((lf i) u * ((lf j) v * Ψ)) (update (update x i y) j z) ∂ν ∂ν = ∫ (a : X), ∫ (a_1 : X), -((lf i) v * ((lf j) u * Ψ)) (update (update x i a) j a_1) ∂ν ∂ν
  congr 1; ext y; congr 1; ext z
  --> y z : X
  --> ⊢ ((lf i) u * ((lf j) v * Ψ)) (update (update x i z) j y) = -((lf i) v * ((lf j) u * Ψ)) (update (update x i y) j z)
  have : update (update x i z) j y = update (update x i y) j z ∘ Equiv.swap i j := by
    ext k; simp only [Function.comp_apply, Equiv.swap_apply_def, update_apply]; /-> k : Fin N  ⊢ (if k = j then y else if k = i then z else x k) = if (if k = i then j else if k = j then i else k) = j then z else if (if k = i then j else if k = j then i else k) = i then y else x (if k = i then j else if k = j then i else k) -/ grind
  simp only [BoundedContinuousFunction.coe_mul, Pi.mul_apply, lf_ap, update_self, update_of_ne h]
  --> ⊢ u z * (v y * Ψ (update (update x i z) j y)) = -(v y * (u z * Ψ (update (update x i y) j z)))
  rw [this, H]; /-> ⊢ u z * (v y * -Ψ (update (update x i y) j z)) = -(v y * (u z * Ψ (update (update x i y) j z))) -/ ring

def Anti (s : Fin N → ℝ) : Prop := (∀ i, s i * s i = 1) ∧
  ∀ i j, i ≠ j → s i * s j = -1 ∨ s i * s j = 1 ∧ ∀ x, Ψ (x ∘ Equiv.swap i j) = -Ψ x

lemma Gam_pauli {s} (h : Anti Ψ s) (u v) :
    Gam ν Ψ 1 u v u v + Gam ν Ψ s u v u v ≤ 0 ∧ Gam ν Ψ 1 u v v u + Gam ν Ψ s u v v u = 0 := by
  have ng (F H : (Fin N → X) →ᵇ ℝ) : Ex ν (-F * H) = -Ex ν (F * H) := by rw [← map_neg]; congr 1; /-> ⊢ -F * H = -(F * H) -/ ring
  simp only [Gam, ← sum_add_distrib]
  --> ⊢ ∑ x, ∑ x_1 ∈ univ.erase x, (1 x * 1 x_1 * (Ex ν) (A2 ν Ψ x x_1 v u * A2 ν Ψ x x_1 u v) + s x * s x_1 * (Ex ν) (A2 ν Ψ x x_1 v u * A2 ν Ψ x x_1 u v)) ≤ 0 ∧ ∑ x, ∑ x_1 ∈ univ.erase x, (1 x * 1 x_1 * (Ex ν) (A2 ν Ψ x x_1 v v * A2 ν Ψ x x_1 u u) + s x * s x_1 * (Ex ν) (A2 ν Ψ x x_1 v v * A2 ν Ψ x x_1 u u)) = 0
  refine ⟨sum_nonpos fun i _ => sum_nonpos fun j hj => ?_, sum_eq_zero fun i _ => sum_eq_zero fun j hj => ?_⟩ <;>
    have hn := (ne_of_mem_erase hj).symm <;> rcases h.2 i j hn with e | ⟨e, H⟩
  --> i : Fin N;  x✝ : i ∈ univ;  j : Fin N;  hj : j ∈ univ.erase i;  hn : i ≠ j;  e : s i * s j = -1
  --> ⊢ 1 i * 1 j * (Ex ν) (A2 ν Ψ i j v u * A2 ν Ψ i j u v) + s i * s j * (Ex ν) (A2 ν Ψ i j v u * A2 ν Ψ i j u v) ≤ 0
  · simp [e]
  --> i : Fin N;  x✝ : i ∈ univ;  j : Fin N;  hj : j ∈ univ.erase i;  hn : i ≠ j;  e : s i * s j = 1
  --> H : ∀ (x : Fin N → X), Ψ (x ∘ ⇑(Equiv.swap i j)) = -Ψ x
  --> ⊢ 1 i * 1 j * (Ex ν) (A2 ν Ψ i j v u * A2 ν Ψ i j u v) + s i * s j * (Ex ν) (A2 ν Ψ i j v u * A2 ν Ψ i j u v) ≤ 0
  · simp [e, ng, A2_anti ν Ψ hn H v u]; /-> ⊢ 0 ≤ (Ex ν) (A2 ν Ψ i j u v * A2 ν Ψ i j u v) -/ linarith [Ex_sq ν (A2 ν Ψ i j u v)]
  --> i : Fin N;  x✝ : i ∈ univ;  j : Fin N;  hj : j ∈ univ.erase i;  hn : i ≠ j;  e : s i * s j = -1
  --> ⊢ 1 i * 1 j * (Ex ν) (A2 ν Ψ i j v v * A2 ν Ψ i j u u) + s i * s j * (Ex ν) (A2 ν Ψ i j v v * A2 ν Ψ i j u u) = 0
  · simp [e]
  --> i : Fin N;  x✝ : i ∈ univ;  j : Fin N;  hj : j ∈ univ.erase i;  hn : i ≠ j;  e : s i * s j = 1
  --> H : ∀ (x : Fin N → X), Ψ (x ∘ ⇑(Equiv.swap i j)) = -Ψ x
  --> ⊢ 1 i * 1 j * (Ex ν) (A2 ν Ψ i j v v * A2 ν Ψ i j u u) + s i * s j * (Ex ν) (A2 ν Ψ i j v v * A2 ν Ψ i j u u) = 0
  · have := congrArg (fun F => Ex ν (F * A2 ν Ψ i j u u)) (A2_anti ν Ψ hn H v v)
    --> this : (Ex ν) (A2 ν Ψ i j v v * A2 ν Ψ i j u u) = (Ex ν) (-A2 ν Ψ i j v v * A2 ν Ψ i j u u)
    simp [e, ng] at this ⊢; /-> this : (Ex ν) (A2 ν Ψ i j v v * A2 ν Ψ i j u u) = -(Ex ν) (A2 ν Ψ i j v v * A2 ν Ψ i j u u)  ⊢ (Ex ν) (A2 ν Ψ i j v v * A2 ν Ψ i j u u) = 0 -/ linarith

lemma gam_le {s} (h : Anti Ψ s) (h1 : Ex ν (Ψ * Ψ) = 1) (u) : gam ν Ψ u u ≤ 2 * In ν (u * u) := by
  have a := Ex_sq ν (bb ν Ψ 1 u u - gam ν Ψ u u • Ψ)
  --> a : 0 ≤ (Ex ν) ((bb ν Ψ 1 u u - ((gam ν Ψ) u) u • Ψ) * (bb ν Ψ 1 u u - ((gam ν Ψ) u) u • Ψ))
  have b := Ex_sq ν (bb ν Ψ s u u)
  --> b : 0 ≤ (Ex ν) (bb ν Ψ s u u * bb ν Ψ s u u)
  simp only [mul_sub, sub_mul, map_sub, smul_mul_assoc, mul_smul_comm, map_smul, mul_comm _ Ψ, Ex_b, h1,
    Ex_bb ν Ψ 1 (by simp), Ex_bb ν Ψ s h.1, smul_eq_mul] at a b
  --> a : 0 ≤ (In ν) (u * u) * ((gam ν Ψ) u) u + Gam ν Ψ 1 u u u u - ((gam ν Ψ) u) u * ((gam ν Ψ) u) u - (((gam ν Ψ) u) u * ((gam ν Ψ) u) u - ((gam ν Ψ) u) u * (((gam ν Ψ) u) u * 1))
  --> b : 0 ≤ (In ν) (u * u) * ((gam ν Ψ) u) u + Gam ν Ψ s u u u u
  have c := (Gam_pauli ν Ψ h u u).2
  --> c : Gam ν Ψ 1 u u u u + Gam ν Ψ s u u u u = 0
  have d := In_sq ν u
  --> d : 0 ≤ (In ν) (u * u)
  by_contra! hh
  --> hh : 2 * (In ν) (u * u) < ((gam ν Ψ) u) u  ⊢ False
  nlinarith

lemma Gam_mono (r : ℕ) (e : ℕ → X →ᵇ ℝ) (g : X →ᵇ ℝ) (hg : ∀ x, 0 ≤ g x) (H : ∀ f, ∑ m ∈ range r, In ν (e m * f) ^ 2 ≤ In ν (g * (f * f))) :
    ∑ m ∈ range r, ∑ n ∈ range r, Gam ν Ψ 1 (e m) (e m) (e n) (e n) ≤
      ∑ i, ∑ j ∈ univ.erase i, Ex ν (lf i g * (lf j g * (Ψ * Ψ))) := by
  have k (i : Fin N) (F : (Fin N → X) →ᵇ ℝ) (x) : ∑ m ∈ range r, Ei ν i (lf i (e m) * F) x ^ 2 ≤ Ei ν i (lf i g * (F * F)) x := by
    simpa [Ei_ap, In_def] using H (sl i F x)
  simp only [Gam, Pi.one_apply, one_mul, sum_comm (s := range r) (t := (_ : Finset (Fin N)))]
  --> ⊢ ∑ x, ∑ y ∈ univ.erase x, ∑ x_1 ∈ range r, ∑ x_2 ∈ range r, (Ex ν) (A2 ν Ψ x y (e x_1) (e x_2) * A2 ν Ψ x y (e x_1) (e x_2)) ≤ …
  refine sum_le_sum fun i _ => sum_le_sum fun j hj => ?_
  --> i : Fin N;  x✝ : i ∈ univ;  j : Fin N;  hj : j ∈ univ.erase i
  --> ⊢ ∑ x ∈ range r, ∑ x_1 ∈ range r, (Ex ν) (A2 ν Ψ i j (e x) (e x_1) * A2 ν Ψ i j (e x) (e x_1)) ≤ …
  have h := (ne_of_mem_erase hj).symm
  --> h : i ≠ j
  rw [sum_comm]
  --> ⊢ ∑ y ∈ range r, ∑ x ∈ range r, (Ex ν) (A2 ν Ψ i j (e x) (e y) * A2 ν Ψ i j (e x) (e y)) ≤ …
  calc _ ≤ ∑ n ∈ range r, Ex ν (Ei ν i (lf i g * (A1 ν Ψ j (e n) * A1 ν Ψ j (e n)))) := by
        refine sum_le_sum fun n _ => ?_
        --> n : ℕ;  x✝ : n ∈ range r
        --> ⊢ ∑ x ∈ range r, (Ex ν) (A2 ν Ψ i j (e x) (e n) * A2 ν Ψ i j (e x) (e n)) ≤ …
        rw [← map_sum]; refine Ex_mono ν fun x => le_trans (le_of_eq ?_) (k i _ x)
        --> x : Fin N → X
        --> ⊢ (∑ x ∈ range r, A2 ν Ψ i j (e x) (e n) * A2 ν Ψ i j (e x) (e n)) x = ∑ m ∈ range r, ((Ei ν i) ((lf i) (e m) * (A1 ν Ψ j) (e n))) x ^ 2
        simp [A2, Ei_lf ν h, A1_def, sq]
    _ ≤ Ex ν (Ei ν j (lf i g * (lf j g * (Ψ * Ψ)))) := by
        simp only [Ex_Ei ν i]; rw [← map_sum, Ei_lf ν h]
        --> ⊢ (Ex ν) (∑ x ∈ range r, (lf i) g * ((A1 ν Ψ j) (e x) * (A1 ν Ψ j) (e x))) ≤ (Ex ν) ((lf i) g * (Ei ν j) ((lf j) g * (Ψ * Ψ)))
        refine Ex_mono ν fun x => le_trans (le_of_eq ?_) (mul_le_mul_of_nonneg_left (k j Ψ x) (hg (x i)))
        --> x : Fin N → X  ⊢ … x = ((lf i) g) x * ∑ m ∈ range r, ((Ei ν j) ((lf j) (e m) * Ψ)) x ^ 2
        simp [A1_def, sq, mul_sum]
    _ = _ := Ex_Ei ..

lemma sum_bar {k : ℕ} {bar : ℕ → ℕ} (hb : ∀ p < k, bar p < k ∧ bar (bar p) = p) (f : ℕ → ℕ → ℝ) :
    ∑ p ∈ range k, f p (bar p) = ∑ p ∈ range k, f (bar p) p := by
  refine sum_nbij' bar bar ?_ ?_ ?_ ?_ ?_ <;> intro p hp <;> have := hb p (by simpa using hp) <;> simp [this.1, this.2]

def Qm (bar : ℕ → ℕ) (L : ℕ → ℕ → ℝ) (β κ : ℕ → ℝ) (p q : ℕ) : ℝ :=
  L p q - L (bar p) (bar q) + (if q = p then β p else 0) + (if q = bar p then κ p else 0)

theorem gtype {s} (h : Anti Ψ s) (h1 : Ex ν (Ψ * Ψ) = 1) (r k : ℕ) (e v : ℕ → X →ᵇ ℝ) (a : ℝ) (bar : ℕ → ℕ)
    (Ls Lt : ℕ → ℕ → ℝ) (β κ w : ℕ → ℝ) (hb : ∀ p < k, bar p < k ∧ bar (bar p) = p) (hw : ∀ p < k, w (bar p) = -w p)
    (hβ : ∀ p < k, 0 ≤ β p) (hs : Numerics.psd k fun p q => Qm bar Ls β κ p q - w p * w q) (ht : Numerics.psd k (Qm bar Lt β κ)) :
    2 * a * ∑ m ∈ range r, gam ν Ψ (e m) (e m) - a ^ 2 - ∑ m ∈ range r, ∑ n ∈ range r, In ν (e m * e n) * gam ν Ψ (e m) (e n)
      + 2 * ∑ m ∈ range r, ∑ p ∈ range k, w p * (In ν (e m * v (bar p)) * gam ν Ψ (e m) (v p))
      - ∑ p ∈ range k, ∑ q ∈ range k, (Qm bar Ls β κ p q + Qm bar Lt β κ p q) * (In ν (v (bar p) * v (bar q)) * gam ν Ψ (v p) (v q))
      ≤ ∑ m ∈ range r, ∑ n ∈ range r, Gam ν Ψ 1 (e m) (e m) (e n) (e n) := by
  have one : ∀ i : Fin N, (1 : Fin N → ℝ) i * (1 : Fin N → ℝ) i = 1 := by simp
  have odd (f : ℕ → ℕ → ℝ) (hf : ∀ p q, f p q = f q p) : ∑ p ∈ range k, w p * f (bar p) p = 0 := by
    have := sum_bar hb fun p q => w p * f q p
    --> this : ∑ p ∈ range k, w p * f (bar p) p = ∑ p ∈ range k, w (bar p) * f p (bar p)
    rw [sum_congr rfl (f := fun p => w (bar p) * f p (bar p)) (g := fun p => -(w p * f (bar p) p))
      (fun p hp => by rw [hw p (mem_range.1 hp), hf]; ring), sum_neg_distrib] at this
    --> this : ∑ p ∈ range k, w p * f (bar p) p = -∑ x ∈ range k, w x * f (bar x) x
    linarith
  set A := ∑ m ∈ range r, bb ν Ψ 1 (e m) (e m) with hA
  set Y := ∑ p ∈ range k, w p • bb ν Ψ 1 (v (bar p)) (v p) with hY
  let Z (s : Fin N → ℝ) (L : ℕ → ℕ → ℝ) := ∑ p ∈ range k, ∑ q ∈ range k,
    Qm bar L β κ p q • (bb ν Ψ s (v (bar p)) (v p) * bb ν Ψ s (v (bar q)) (v q))
  have e1 : Ex ν (Y * Y) ≤ Ex ν (Z 1 Ls + Z s Lt) := Ex_mono ν fun x => by
    --> x : Fin N → X  ⊢ (Y * Y) x ≤ (Z 1 Ls + Z s Lt) x
    have := add_nonneg (hs fun p => bb ν Ψ 1 (v (bar p)) (v p) x) (ht fun p => bb ν Ψ s (v (bar p)) (v p) x)
    --> this : 0 ≤ ∑ i ∈ range k, ∑ j ∈ range k, (bb ν Ψ 1 (v (bar i)) (v i)) x * (fun p q => Qm bar Ls β κ p q - w p * w q) i j * (bb ν Ψ 1 (v (bar j)) (v j)) x + ∑ i ∈ range k, ∑ j ∈ range k, (bb ν Ψ s (v (bar i)) (v i)) x * Qm bar Lt β κ i j * (bb ν Ψ s (v (bar j)) (v j)) x
    rw [← sub_nonneg]; refine this.trans_eq ?_
    --> ⊢ ∑ i ∈ range k, ∑ j ∈ range k, (bb ν Ψ 1 (v (bar i)) (v i)) x * (fun p q => Qm bar Ls β κ p q - w p * w q) i j * (bb ν Ψ 1 (v (bar j)) (v j)) x + ∑ i ∈ range k, ∑ j ∈ range k, (bb ν Ψ s (v (bar i)) (v i)) x * Qm bar Lt β κ i j * (bb ν Ψ s (v (bar j)) (v j)) x = (Z 1 Ls + Z s Lt) x - (Y * Y) x
    simp only [hY, Z, BoundedContinuousFunction.coe_add, BoundedContinuousFunction.coe_mul, Pi.add_apply, Pi.mul_apply, BoundedContinuousFunction.sum_apply, BoundedContinuousFunction.coe_smul, smul_eq_mul,
      sum_mul_sum, ← sum_add_distrib, ← sum_sub_distrib]
    exact sum_congr rfl fun p _ => sum_congr rfl fun q _ => by ring
  have e2 (s : Fin N → ℝ) (hs : ∀ i, s i * s i = 1) (L) : Ex ν (Z s L) =
      ∑ p ∈ range k, ∑ q ∈ range k, Qm bar L β κ p q * (In ν (v (bar p) * v (bar q)) * gam ν Ψ (v p) (v q)) +
      ∑ p ∈ range k, (β p * Gam ν Ψ s (v (bar p)) (v p) (v (bar p)) (v p) + κ p * Gam ν Ψ s (v (bar p)) (v p) (v p) (v (bar p))) := by
    simp only [Z, map_sum, map_smul, Ex_bb ν Ψ s hs, smul_eq_mul, mul_add, sum_add_distrib]
    congr 1
    --> ⊢ ∑ x ∈ range k, ∑ x_1 ∈ range k, Qm bar L β κ x x_1 * Gam ν Ψ s (v (bar x)) (v x) (v (bar x_1)) (v x_1) = ∑ x ∈ range k, β x * Gam ν Ψ s (v (bar x)) (v x) (v (bar x)) (v x) + ∑ x ∈ range k, κ x * Gam ν Ψ s (v (bar x)) (v x) (v x) (v (bar x))
    have : ∑ p ∈ range k, ∑ q ∈ range k, L (bar p) (bar q) * Gam ν Ψ s (v (bar p)) (v p) (v (bar q)) (v q) =
        ∑ p ∈ range k, ∑ q ∈ range k, L p q * Gam ν Ψ s (v (bar p)) (v p) (v (bar q)) (v q) := by
      rw [sum_bar hb fun p p' => ∑ q ∈ range k, L p' (bar q) * Gam ν Ψ s (v p') (v p) (v (bar q)) (v q)]
      --> ⊢ ∑ p ∈ range k, ∑ q ∈ range k, L p (bar q) * Gam ν Ψ s (v p) (v (bar p)) (v (bar q)) (v q) = …
      refine sum_congr rfl fun p _ => ?_
      --> p : ℕ;  x✝ : p ∈ range k
      --> ⊢ ∑ q ∈ range k, L p (bar q) * Gam ν Ψ s (v p) (v (bar p)) (v (bar q)) (v q) = ∑ q ∈ range k, L p q * Gam ν Ψ s (v (bar p)) (v p) (v (bar q)) (v q)
      rw [sum_bar hb fun q q' => L p q' * Gam ν Ψ s (v p) (v (bar p)) (v q') (v q)]
      --> ⊢ ∑ p_1 ∈ range k, L p p_1 * Gam ν Ψ s (v p) (v (bar p)) (v p_1) (v (bar p_1)) = …
      exact sum_congr rfl fun q _ => by rw [Gam_bar]
    simp only [Qm, add_mul, sub_mul, sum_add_distrib, sum_sub_distrib, this, sub_self, zero_add, ite_mul, zero_mul]
    --> ⊢ ((∑ x ∈ range k, ∑ x_1 ∈ range k, if x_1 = x then β x * … else 0) + ∑ x ∈ range k, ∑ x_1 ∈ range k, if x_1 = bar x then κ x * Gam ν Ψ s (v (bar x)) (v x) (v (bar x_1)) (v x_1) else 0) = …
    congr 1 <;> refine sum_congr rfl fun p hp => ?_ <;> have hp' := mem_range.1 hp <;> simp [hp', hb p hp']
  have e3 : ∑ p ∈ range k, (β p * Gam ν Ψ 1 (v (bar p)) (v p) (v (bar p)) (v p) + κ p * Gam ν Ψ 1 (v (bar p)) (v p) (v p) (v (bar p))) +
      ∑ p ∈ range k, (β p * Gam ν Ψ s (v (bar p)) (v p) (v (bar p)) (v p) + κ p * Gam ν Ψ s (v (bar p)) (v p) (v p) (v (bar p))) ≤ 0 := by
    rw [← sum_add_distrib]; refine sum_nonpos fun p hp => ?_
    --> p : ℕ;  hp : p ∈ range k
    --> ⊢ β p * Gam ν Ψ 1 (v (bar p)) (v p) (v (bar p)) (v p) + κ p * Gam ν Ψ 1 (v (bar p)) (v p) (v p) (v (bar p)) + (β p * Gam ν Ψ s (v (bar p)) (v p) (v (bar p)) (v p) + κ p * Gam ν Ψ s (v (bar p)) (v p) (v p) (v (bar p))) ≤ 0
    obtain ⟨x, y⟩ := Gam_pauli ν Ψ h (v (bar p)) (v p)
    --> x : Gam ν Ψ 1 (v (bar p)) (v p) (v (bar p)) (v p) + Gam ν Ψ s (v (bar p)) (v p) (v (bar p)) (v p) ≤ 0
    --> y : Gam ν Ψ 1 (v (bar p)) (v p) (v p) (v (bar p)) + Gam ν Ψ s (v (bar p)) (v p) (v p) (v (bar p)) = 0
    nlinarith [mul_nonpos_of_nonneg_of_nonpos (hβ p (mem_range.1 hp)) x, congrArg (κ p * ·) y]
  have e4 : Ex ν (Ψ * Y) = 0 := by
    simp only [hY, mul_sum, mul_smul_comm, map_sum, map_smul, Ex_b, smul_eq_mul]
    --> ⊢ ∑ x ∈ range k, w x * ((gam ν Ψ) (v (bar x))) (v x) = 0
    exact odd (fun p q => gam ν Ψ (v p) (v q)) fun _ _ => gam_comm ..
  have e5 : Ex ν (A * Y) = ∑ m ∈ range r, ∑ p ∈ range k, w p * (In ν (e m * v (bar p)) * gam ν Ψ (e m) (v p)) := by
    rw [hA, sum_mul, map_sum]; refine sum_congr rfl fun m _ => ?_
    --> m : ℕ;  x✝ : m ∈ range r
    --> ⊢ (Ex ν) (bb ν Ψ 1 (e m) (e m) * Y) = ∑ p ∈ range k, w p * ((In ν) (e m * v (bar p)) * ((gam ν Ψ) (e m)) (v p))
    simp only [hY, mul_sum, mul_smul_comm, map_sum, map_smul, Ex_bb ν Ψ 1 one, smul_eq_mul, mul_add, sum_add_distrib]
    --> ⊢ ∑ x ∈ range k, w x * ((In ν) (e m * v (bar x)) * ((gam ν Ψ) (e m)) (v x)) + ∑ x ∈ range k, w x * Gam ν Ψ 1 (e m) (e m) (v (bar x)) (v x) = ∑ x ∈ range k, w x * ((In ν) (e m * v (bar x)) * ((gam ν Ψ) (e m)) (v x))
    rw [odd (fun p q => Gam ν Ψ 1 (e m) (e m) (v p) (v q)) fun _ _ => Gam_bar .., add_zero]
  have e6 : Ex ν (Ψ * A) = ∑ m ∈ range r, gam ν Ψ (e m) (e m) := by simp only [hA, mul_sum, map_sum, Ex_b]
  have e7 : Ex ν (A * A) = ∑ m ∈ range r, ∑ n ∈ range r, In ν (e m * e n) * gam ν Ψ (e m) (e n) +
      ∑ m ∈ range r, ∑ n ∈ range r, Gam ν Ψ 1 (e m) (e m) (e n) (e n) := by
    simp only [hA, sum_mul_sum, map_sum, Ex_bb ν Ψ 1 one, sum_add_distrib]
  have e8 : Ex ν ((2 * a) • (Ψ * A) + (2 : ℝ) • (A * Y)) ≤ Ex ν (A * A + a ^ 2 • (Ψ * Ψ) + Y * Y + (2 * a) • (Ψ * Y)) :=
    Ex_mono ν fun x => by simp; /-> x : Fin N → X  ⊢ 2 * a * (Ψ x * A x) + 2 * (A x * Y x) ≤ A x * A x + a ^ 2 * (Ψ x * Ψ x) + Y x * Y x + 2 * a * (Ψ x * Y x) -/ nlinarith [sq_nonneg (A x - a * Ψ x - Y x)]
  simp only [map_add, map_smul, smul_eq_mul, e4, e5, e6, e7, h1, e2 1 one, e2 s h.1] at e8 e1
  --> e8 : 2 * a * ∑ m ∈ range r, ((gam ν Ψ) (e m)) (e m) + 2 * ∑ m ∈ range r, ∑ p ∈ range k, w p * ((In ν) (e m * v (bar p)) * ((gam ν Ψ) (e m)) (v p)) ≤ ∑ m ∈ range r, ∑ n ∈ range r, (In ν) (e m * e n) * ((gam ν Ψ) (e m)) (e n) + ∑ m ∈ range r, ∑ n ∈ range r, Gam ν Ψ 1 (e m) (e m) (e n) (e n) + a ^ 2 * 1 + (Ex ν) (Y * Y) + 2 * a * 0
  simp only [add_mul, sum_add_distrib]
  --> ⊢ … - (∑ x ∈ range k, ∑ x_1 ∈ range k, Qm bar Ls β κ x x_1 * ((In ν) (v (bar x) * v (bar x_1)) * ((gam ν Ψ) (v x)) (v x_1)) + ∑ x ∈ range k, ∑ x_1 ∈ range k, Qm bar Lt β κ x x_1 * ((In ν) (v (bar x) * v (bar x_1)) * ((gam ν Ψ) (v x)) (v x_1))) ≤ …
  linarith
end generic

lemma pi_dens {X : Type} [MeasureSpace X] [SigmaFinite (volume : Measure X)] {N : ℕ} (p : X → ℝ) (hm : Measurable p)
    (h0 : ∀ x, 0 ≤ p x) (hi : Integrable p) (F : (Fin N → X) → ℝ) :
    ∫ x, F x ∂(Measure.pi fun _ : Fin N => volume.withDensity fun x => ENNReal.ofReal (p x)) = ∫ x, (∏ i, p (x i)) * F x := by
  have : (Measure.pi fun _ : Fin N => volume.withDensity fun x => ENNReal.ofReal (p x)) =
      volume.withDensity fun x : Fin N → X => ENNReal.ofReal (∏ i, p (x i)) := by
    refine Measure.pi_eq fun s hs => ?_
    --> s : Fin N → Set X;  hs : ∀ (i : Fin N), MeasurableSet (s i)
    --> ⊢ (volume.withDensity …) (Set.univ.pi s) = ∏ i, (volume.withDensity fun x => ENNReal.ofReal (p x)) (s i)
    rw [withDensity_apply _ (.univ_pi hs), volume_pi, Measure.restrict_pi_pi,
      ← ofReal_integral_eq_lintegral_ofReal (Integrable.fintype_prod fun i => hi.restrict) (.of_forall fun x => prod_nonneg fun i _ => h0 _),
      integral_fintype_prod_eq_prod (fun _ => p), ENNReal.ofReal_prod_of_nonneg fun i _ => integral_nonneg h0]
    --> ⊢ ∏ i, ENNReal.ofReal (∫ (x : X) in s i, p x) = ∏ i, (volume.withDensity fun x => ENNReal.ofReal (p x)) (s i)
    exact prod_congr rfl fun i _ => by
      --> i : Fin N;  x✝ : i ∈ univ
      --> ⊢ ENNReal.ofReal (∫ (x : X) in s i, p x) = (volume.withDensity fun x => ENNReal.ofReal (p x)) (s i)
      rw [withDensity_apply _ (hs i), ofReal_integral_eq_lintegral_ofReal hi.restrict (.of_forall h0)]
  --> this : (Measure.pi fun x => volume.withDensity fun x => ENNReal.ofReal (p x)) = volume.withDensity fun x => ENNReal.ofReal (∏ i, p (x i))
  rw [this, integral_withDensity_eq_integral_toReal_smul (by fun_prop) (.of_forall fun _ => ENNReal.ofReal_lt_top)]
  --> ⊢ ∫ (x : Fin N → X), (ENNReal.ofReal (∏ i, p (x i))).toReal • F x ∂volume = …
  simp only [ENNReal.toReal_ofReal (prod_nonneg fun i _ => h0 _), smul_eq_mul]

lemma one_dens {X : Type} [MeasureSpace X] (p : X → ℝ) (hm : Measurable p) (h0 : ∀ x, 0 ≤ p x) (F : X → ℝ) :
    ∫ x, F x ∂(volume.withDensity fun x => ENNReal.ofReal (p x)) = ∫ x, p x * F x := by
  rw [integral_withDensity_eq_integral_toReal_smul (by fun_prop) (.of_forall fun _ => ENNReal.ofReal_lt_top)]
  simp only [ENNReal.toReal_ofReal (h0 _), smul_eq_mul]

lemma prob_dens {X : Type} [MeasureSpace X] (p : X → ℝ) (h0 : ∀ x, 0 ≤ p x) (h : ∫ x, p x = 1) :
    IsProbabilityMeasure (volume.withDensity fun x => ENNReal.ofReal (p x)) :=
  ⟨by simp [← ofReal_integral_eq_lintegral_ofReal (integrable_of_integral_eq_one h) (.of_forall h0), h]⟩

lemma poinc1 {s : ℝ} (k k' : ℝ → ℝ) (hk : ∀ x, HasDerivAt k (k' x) x) (h0 : k 0 = 0)
    (hi : Integrable fun x => exp (-s * x ^ 2) * (k' x ^ 2 - 2 * s * k x ^ 2)) :
    0 ≤ ∫ x, exp (-s * x ^ 2) * (k' x ^ 2 - 2 * s * k x ^ 2) := …  -- left out, as it's proved elsewhere

theorem poincare {s : ℝ} (hs : 0 < s) (z : Space) (f : Sw) :
    ip (mul (G s z) f) f ≤ ip (G s z) f ^ 2 / c32 s + (2 * s)⁻¹ * ∑ k, ip (mul (G s z) (D k f)) (D k f) := by
  have hq : 0 < √(π / s) := by positivity
  let p (x : ℝ) := (√(π / s))⁻¹ * exp (-s * x ^ 2)
  have p0 (x) : 0 ≤ p x := by positivity
  have pm : Measurable p := by fun_prop
  have p1 : ∫ x, p x = 1 := by rw [integral_const_mul, integral_gaussian, inv_mul_cancel₀ hq.ne']
  have := prob_dens p p0 p1
  --> this : IsProbabilityMeasure (volume.withDensity fun x => ENNReal.ofReal (p x))
  set ν := volume.withDensity fun x => ENNReal.ofReal (p x) with hν
  let B (f : Sw) : (Fin 3 → ℝ) →ᵇ ℝ := f.toBoundedContinuousFunction.compContinuous ⟨fun x => WithLp.toLp 2 x + z, by fun_prop⟩
  have Ba (f : Sw) (x) : B f x = f (WithLp.toLp 2 x + z) := rfl
  have e1 (f : Sw) : Ex ν (B f) = ip (G s z) f / c32 s := by
    rw [Ex_def, hν, pi_dens p pm p0 (integrable_of_integral_eq_one p1), ip_def, ← integral_div, ← integral_add_right_eq_self _ z,
      ← (PiLp.volume_preserving_toLp (Fin 3)).integral_comp (MeasurableEquiv.toLp 2 _).measurableEmbedding]
    --> ⊢ ∫ (x : Fin 3 → ℝ), (∏ i, p (x i)) * (B f) x = ∫ (x : Fin 3 → ℝ), (G s z) (WithLp.toLp 2 x + z) * f (WithLp.toLp 2 x + z) / c32 s ∂volume
    congr 1; ext x
    --> x : Fin 3 → ℝ
    --> ⊢ (∏ i, p (x i)) * (B f) x = (G s z) (WithLp.toLp 2 x + z) * f (WithLp.toLp 2 x + z) / c32 s
    rw [Ba, G_apply hs, gs, add_sub_cancel_right, nsq, Fin.prod_univ_three,
      show c32 s = √(π / s) ^ 2 * √(π / s) by rw [sq_sqrt (by positivity)]; /-> ⊢ c32 s = π / s * √(π / s) -/ rfl]
    --> ⊢ p (x 0) * p (x 1) * p (x 2) * f (WithLp.toLp 2 x + z) = rexp (-s * ((WithLp.toLp 2 x).ofLp 0 ^ 2 + (WithLp.toLp 2 x).ofLp 1 ^ 2 + (WithLp.toLp 2 x).ofLp 2 ^ 2)) * f (WithLp.toLp 2 x + z) / (√(π / s) ^ 2 * √(π / s))
    simp only [p, mul_add, exp_add]; /-> ⊢ (√(π / s))⁻¹ * rexp (-s * x 0 ^ 2) * ((√(π / s))⁻¹ * rexp (-s * x 1 ^ 2)) * ((√(π / s))⁻¹ * rexp (-s * x 2 ^ 2)) * f (WithLp.toLp 2 x + z) = rexp (-s * x 0 ^ 2) * rexp (-s * x 1 ^ 2) * rexp (-s * x 2 ^ 2) * f (WithLp.toLp 2 x + z) / (√(π / s) ^ 2 * √(π / s)) -/ ring
  have e2 (f : Sw) : Ex ν (B f * B f) = ip (mul (G s z) f) f / c32 s := by
    rw [show B f * B f = B (mul f f) from rfl, e1]; /-> ⊢ (ip (G s z)) ((mul f) f) / c32 s = (ip ((mul (G s z)) f)) f / c32 s -/ simp [ip_def, mul_assoc]
  have e3 (i : Fin 3) : Ex ν (B f * B f) - Ex ν (Ei ν i (B f) * Ei ν i (B f)) ≤ (2 * s)⁻¹ * Ex ν (B (D i f) * B (D i f)) := by
    rw [← Ex_Ei ν i (B f * B f), ← Ex_Ei ν i (B (D i f) * _), ← map_sub, ← smul_eq_mul (2 * s)⁻¹, ← map_smul]
    --> ⊢ (Ex ν) ((Ei ν i) (B f * B f) - (Ei ν i) (B f) * (Ei ν i) (B f)) ≤ (Ex ν) ((2 * s)⁻¹ • (Ei ν i) (B ((D i) f) * B ((D i) f)))
    refine Ex_mono ν fun x => ?_
    --> x : Fin 3 → ℝ
    --> ⊢ ((Ei ν i) (B f * B f) - (Ei ν i) (B f) * (Ei ν i) (B f)) x ≤ ((2 * s)⁻¹ • (Ei ν i) (B ((D i) f) * B ((D i) f))) x
    set h := sl i (B f) x
    set h' := sl i (B (D i f)) x
    change In ν (h * h) - In ν h * In ν h ≤ (2 * s)⁻¹ * In ν (h' * h')
    have hd (y) : HasDerivAt h (h' y) y := by
      have := ((EuclideanSpace.equiv (Fin 3) ℝ).symm.hasFDerivAt.comp_hasDerivAt y (hasDerivAt_update x i y)).add_const z
      --> this : HasDerivAt (fun x_1 => (⇑(EuclideanSpace.equiv (Fin 3) ℝ).symm ∘ update x i) x_1 + z) (↑(EuclideanSpace.equiv (Fin 3) ℝ).symm (Pi.single i 1)) y
      exact (f.hasFDerivAt _).comp_hasDerivAt y this
    let K : ℝ →ᵇ ℝ := h' * h' - (2 * s) • (h * h - (2 * h 0) • h + (h 0 ^ 2) • 1)
    have hK (y) : h' y ^ 2 - 2 * s * (h y - h 0) ^ 2 = K y := by simp [K]; /-> ⊢ h' y ^ 2 - 2 * s * (h y - h 0) ^ 2 = h' y * h' y - (2 * s * (h y * h y - 2 * h 0 * h y) + 2 * s * h 0 ^ 2) -/ ring
    have := poinc1 (s := s) (fun y => h y - h 0) h' (fun y => (hd y).sub_const _) (sub_self _) (by
      --> ⊢ Integrable (fun x => rexp (-s * x ^ 2) * (h' x ^ 2 - 2 * s * (h x - h 0) ^ 2)) volume
      simp only [hK]
      --> ⊢ Integrable (fun x => rexp (-s * x ^ 2) * K x) volume
      exact (integrable_exp_neg_mul_sq hs).mul_bdd K.continuous.aestronglyMeasurable (.of_forall K.norm_coe_le_norm))
    --> this : 0 ≤ ∫ (x : ℝ), rexp (-s * x ^ 2) * (h' x ^ 2 - 2 * s * (h x - h 0) ^ 2)
    simp only [hK] at this
    --> this : 0 ≤ ∫ (x : ℝ), rexp (-s * x ^ 2) * K x
    have h2 : 0 ≤ In ν K := by
      rw [In_def, hν, one_dens p pm p0]; simp only [p, mul_assoc, integral_const_mul]; /-> ⊢ 0 ≤ (√(π / s))⁻¹ * ∫ (a : ℝ), rexp (-s * a ^ 2) * K a -/ positivity
    have h3 : In ν 1 = 1 := by simp [In_def]
    simp only [K, map_sub, map_add, map_smul, h3, smul_eq_mul] at h2
    --> h2 : 0 ≤ (In ν) (h' * h') - 2 * s * ((In ν) (h * h) - 2 * h 0 * (In ν) h + h 0 ^ 2 * 1)
    rw [le_inv_mul_iff₀ (by positivity)]
    --> ⊢ 2 * s * ((In ν) (h * h) - (In ν) h * (In ν) h) ≤ (In ν) (h' * h')
    nlinarith [mul_nonneg hs.le (sq_nonneg (h 0 - In ν h))]
  have := (efron ν (B f)).trans (sum_le_sum fun i _ => e3 i)
  --> this : (Ex ν) (B f * B f) - (Ex ν) (B f) ^ 2 ≤ ∑ i, (2 * s)⁻¹ * (Ex ν) (B ((D i) f) * B ((D i) f))
  simp only [e1, e2, ← mul_sum, ← sum_div] at this
  --> this : (ip ((mul (G s z)) f)) f / c32 s - ((ip (G s z)) f / c32 s) ^ 2 ≤ (2 * s)⁻¹ * ((∑ i, (ip ((mul (G s z)) ((D i) f))) ((D i) f)) / c32 s)
  have hc := c32_pos hs
  --> hc : 0 < c32 s
  rw [← div_le_div_iff_of_pos_right hc]
  --> ⊢ (ip ((mul (G s z)) f)) f / c32 s ≤ ((ip (G s z)) f ^ 2 / c32 s + …) / c32 s
  linear_combination this

theorem hardy {δ : ℝ} (hδ : 0 < δ) (z : Space) (f : Sw) : ∫ x, (‖x - z‖ ^ 2 + δ)⁻¹ * f x ^ 2 ≤ 8 * kin f f := by
  have hp (x : Space) : 0 < ‖x - z‖ ^ 2 + δ := by positivity
  have t1 : HasTemperateGrowth fun x : Space => (‖x - z‖ ^ 2 + δ)⁻¹ := by
    have : HasTemperateGrowth fun x : Space => δ⁻¹ * (1 + ‖(√δ)⁻¹ • (x - z)‖ ^ 2) ^ (-1 : ℝ) :=
      (HasTemperateGrowth.const _).mul ((hasTemperateGrowth_one_add_norm_sq_rpow Space (-1)).comp (f := fun x => (√δ)⁻¹ • (x - z)) (by fun_prop))
    convert this using 2 with x
    --> x : Space  ⊢ (‖x - z‖ ^ 2 + δ)⁻¹ = δ⁻¹ * (1 + ‖(√δ)⁻¹ • (x - z)‖ ^ 2) ^ (-1)
    rw [rpow_neg_one, norm_smul, mul_pow, Real.norm_eq_abs, sq_abs, inv_pow, sq_sqrt hδ.le]; field_simp; /-> ⊢ δ + ‖x - z‖ ^ 2 = ‖x - z‖ ^ 2 + δ -/ ring
  have t2 (k : Fin 3) : HasTemperateGrowth fun x : Space => 2⁻¹ * (x k - z k) * (‖x - z‖ ^ 2 + δ)⁻¹ :=
    ((HasTemperateGrowth.const _).mul ((EuclideanSpace.proj k : Space →L[ℝ] ℝ).hasTemperateGrowth.sub (.const _))).mul t1
  let h (k : Fin 3) : Sw := SchwartzMap.smulLeftCLM ℝ (fun x : Space => 2⁻¹ * (x k - z k) * (‖x - z‖ ^ 2 + δ)⁻¹) f
  have ha (k x) : h k x = 2⁻¹ * (x k - z k) * (‖x - z‖ ^ 2 + δ)⁻¹ * f x := SchwartzMap.smulLeftCLM_apply_apply (t2 k) _ _
  have hD (k x) : D k (h k) x = 2⁻¹ * (x k - z k) * (‖x - z‖ ^ 2 + δ)⁻¹ * D k f x +
      (2⁻¹ * (‖x - z‖ ^ 2 + δ)⁻¹ - (x k - z k) ^ 2 * (‖x - z‖ ^ 2 + δ)⁻¹ ^ 2) * f x := by
    have h1 : HasFDerivAt (fun x : Space => x k) (EuclideanSpace.proj k : Space →L[ℝ] ℝ) x :=
      (EuclideanSpace.proj k : Space →L[ℝ] ℝ).hasFDerivAt
    have h2 := (hasDerivAt_inv (hp x).ne').comp_hasFDerivAt x (((hasFDerivAt_id (𝕜 := ℝ) x).sub_const z).norm_sq.add_const δ)
    --> h2 : HasFDerivAt ((fun y => y⁻¹) ∘ fun x => ‖id x - z‖ ^ 2 + δ) (-((‖x - z‖ ^ 2 + δ) ^ 2)⁻¹ • 2 • (innerSL ℝ) (id x - z) ∘SL ContinuousLinearMap.id ℝ Space) x
    have h3 := (((h1.sub_const (z k)).const_mul 2⁻¹).fun_mul h2).fun_mul (f.hasFDerivAt x)
    simp only [Function.comp_apply, id] at h3
    --> h3 : HasFDerivAt (fun i => 2⁻¹ * (i.ofLp k - z.ofLp k) * (‖i - z‖ ^ 2 + δ)⁻¹ * f i) ((2⁻¹ * (x.ofLp k - z.ofLp k) * (‖x - z‖ ^ 2 + δ)⁻¹) • fderiv ℝ (⇑f) x + f x • ((2⁻¹ * (x.ofLp k - z.ofLp k)) • -((‖x - z‖ ^ 2 + δ) ^ 2)⁻¹ • 2 • (innerSL ℝ) (x - z) ∘SL ContinuousLinearMap.id ℝ Space + (‖x - z‖ ^ 2 + δ)⁻¹ • 2⁻¹ • EuclideanSpace.proj k)) x
    rw [D_ap, funext (ha k), h3.fderiv]
    --> ⊢ ((2⁻¹ * (x.ofLp k - z.ofLp k) * (‖x - z‖ ^ 2 + δ)⁻¹) • fderiv ℝ (⇑f) x + f x • ((2⁻¹ * (x.ofLp k - z.ofLp k)) • -((‖x - z‖ ^ 2 + δ) ^ 2)⁻¹ • 2 • (innerSL ℝ) (x - z) ∘SL ContinuousLinearMap.id ℝ Space + (‖x - z‖ ^ 2 + δ)⁻¹ • 2⁻¹ • EuclideanSpace.proj k)) (ek k) = …
    simp [← D_ap]; simp [ek, EuclideanSpace.inner_single_right]; /-> ⊢ -(f x * (2⁻¹ * (x.ofLp k - z.ofLp k) * (((‖x - z‖ ^ 2 + δ) ^ 2)⁻¹ * (2 * (x.ofLp k - z.ofLp k))))) + f x * ((‖x - z‖ ^ 2 + δ)⁻¹ * 2⁻¹) = (2⁻¹ * (‖x - z‖ ^ 2 + δ)⁻¹ - (x.ofLp k - z.ofLp k) ^ 2 * ((‖x - z‖ ^ 2 + δ) ^ 2)⁻¹) * f x -/ ring
  have i (f g : Sw) : HasInt volume (fun x => f x * g x) (ip f g) := ⟨int_mul f g, rfl⟩
  have I := (HasInt.sum univ fun k _ => ((i f (D k (h k))).sub (i (D k f) (h k))).sub (i (h k) (h k))).cmul 4
  --> I : HasInt volume (fun x => 4 * ∑ i, (f x * ((D i) (h i)) x - ((D i) f) x * (h i) x - (h i) x * (h i) x)) (4 * ∑ i, ((ip f) ((D i) (h i)) - (ip ((D i) f)) (h i) - (ip (h i)) (h i)))
  refine (integral_mono_of_nonneg (.of_forall fun x => by positivity) I.1 (.of_forall fun x => ?_)).trans ?_
  --> x : Space
  --> ⊢ (‖x - z‖ ^ 2 + δ)⁻¹ * f x ^ 2 ≤ (fun x => 4 * ∑ i, (f x * ((D i) (h i)) x - ((D i) f) x * (h i) x - (h i) x * (h i) x)) x
  · have e : (‖x - z‖ ^ 2 + δ)⁻¹ * ((x 0 - z 0) ^ 2 + (x 1 - z 1) ^ 2 + (x 2 - z 2) ^ 2 + δ) = 1 := by
      rw [← dsq, inv_mul_cancel₀ (hp x).ne']
    simp only [hD, ha, Fin.sum_univ_three]
    generalize (‖x - z‖ ^ 2 + δ)⁻¹ = w at *
    --> w : ℝ
    --> e : w * ((x.ofLp 0 - z.ofLp 0) ^ 2 + (x.ofLp 1 - z.ofLp 1) ^ 2 + (x.ofLp 2 - z.ofLp 2) ^ 2 + δ) = 1
    --> ⊢ (long)
    have : 0 ≤ δ * w ^ 2 * f x ^ 2 := by positivity
    linear_combination 5 * this + 5 * w * f x ^ 2 * e
  --> ⊢ ∫ (a : Space), 4 * ∑ i, (f a * ((D i) (h i)) a - ((D i) f) a * (h i) a - (h i) a * (h i) a) ≤ 8 * (kin f) f
  · have (k : Fin 3) : ip f (D k (h k)) - ip (D k f) (h k) - ip (h k) (h k) ≤ ip (D k f) (D k f) := by
      have := ip_nonneg (D k f + h k)
      --> this : 0 ≤ (ip ((D k) f + h k)) ((D k) f + h k)
      simp only [map_add, LinearMap.add_apply, ip_comm (h k) (D k f)] at this
      --> this : 0 ≤ (ip ((D k) f)) ((D k) f) + (ip ((D k) f)) (h k) + ((ip ((D k) f)) (h k) + (ip (h k)) (h k))
      rw [ip_D]; /-> ⊢ -(ip ((D k) f)) (h k) - (ip ((D k) f)) (h k) - (ip (h k)) (h k) ≤ (ip ((D k) f)) ((D k) f) -/ linarith
    rw [I.2, kin_def]; /-> ⊢ 4 * ∑ i, ((ip f) ((D i) (h i)) - (ip ((D i) f)) (h i) - (ip (h i)) (h i)) ≤ 8 * (2⁻¹ * ∑ k, (ip ((D k) f)) ((D k) f)) -/ linarith [sum_le_sum (s := univ) fun k _ => this k]
end Sol
end

/-! ## Pointwise inequalities for sums of Gaussians -/
noncomputable section
namespace Sol
open MeasureTheory Real Finset

/-! ### Inequalities in one variable -/
def Low (f : ℝ → ℝ) (g : ℝ → ℝ → ℝ) (h : ℝ → ℝ) : Prop :=
  ∀ m > 0, ∀ q > 0, (∃ d, ∀ p > 0, g m p ≤ f q + d * (p - q)) ∧ (m ≤ q → h m ≤ f q)

lemma Low.const (c : ℝ) : Low (fun _ => c) (fun _ _ => c) (fun _ => c) :=
  fun m _ q _ => ⟨⟨0, by simp⟩, by simp⟩
lemma Low.add {f g h f' g' h'} (a : Low f g h) (b : Low f' g' h') :
    Low (fun q => f q + f' q) (fun m q => g m q + g' m q) (fun q => h q + h' q) := fun m hm q hq => by
  --> ⊢ (∃ d, ∀ p > 0, (fun m q => g m q + g' m q) m p ≤ (fun q => f q + f' q) q + d * (p - q)) ∧ (m ≤ q → (fun q => h q + h' q) m ≤ (fun q => f q + f' q) q)
  obtain ⟨⟨d, a1⟩, a2⟩ := a m hm q hq
  --> a2 : m ≤ q → h m ≤ f q;  d : ℝ;  a1 : ∀ p > 0, g m p ≤ f q + d * (p - q)
  obtain ⟨⟨e, b1⟩, b2⟩ := b m hm q hq
  --> b2 : m ≤ q → h' m ≤ f' q;  e : ℝ;  b1 : ∀ p > 0, g' m p ≤ f' q + e * (p - q)
  exact ⟨⟨d + e, fun p hp => by linarith [a1 p hp, b1 p hp]⟩, fun H => add_le_add (a2 H) (b2 H)⟩
lemma Low.sum (n : ℕ) {f : ℕ → ℝ → ℝ} {g : ℕ → ℝ → ℝ → ℝ} {h : ℕ → ℝ → ℝ} (a : ∀ j < n, Low (f j) (g j) (h j)) :
    Low (fun q => ∑ j ∈ range n, f j q) (fun m q => ∑ j ∈ range n, g j m q) (fun q => ∑ j ∈ range n, h j q) := by
  induction n with
  --> a : ∀ j < 0, Low (f j) (g j) (h j)
  --> ⊢ Low (fun q => ∑ j ∈ range 0, f j q) (fun m q => ∑ j ∈ range 0, g j m q) fun q => ∑ j ∈ range 0, h j q
  | zero => exact Low.const 0
  --> ih : (∀ j < n, Low (f j) (g j) (h j)) → Low (fun q => ∑ j ∈ range n, f j q) (fun m q => ∑ j ∈ range n, g j m q) fun q => ∑ j ∈ range n, h j q
  --> a : ∀ j < n + 1, Low (f j) (g j) (h j)
  --> ⊢ Low (fun q => ∑ j ∈ range (n + 1), f j q) (fun m q => ∑ j ∈ range (n + 1), g j m q) fun q => ∑ j ∈ range (n + 1), h j q
  | succ n ih => simp only [sum_range_succ]; /-> ⊢ Low (fun q => ∑ j ∈ range n, f j q + f n q) (fun m q => ∑ j ∈ range n, g j m q + g n m q) fun q => ∑ j ∈ range n, h j q + h n q -/ exact (ih fun j hj => a j (by omega)).add (a n (by omega))
lemma Low.ite (p : Prop) [Decidable p] {f g h} (a : Low f g h) :
    Low (fun q => if p then f q else 0) (fun m q => if p then g m q else 0) (fun q => if p then h q else 0) := by
  split_ifs; /-> h✝ : p  ⊢ Low (fun q => f q) (fun m q => g m q) fun q => h q -/ exacts [a, Low.const 0]
lemma Low.base (c : ℝ) (f d : ℝ → ℝ) (h : ∀ m > 0, 0 ≤ f m ∧ 0 ≤ d m ∧ ∀ q > 0, f m * (1 - d m * (q - m)) ≤ f q) :
    Low (fun q => c * f q) (fun m q => min (c * f q) (c * (f m * (1 - d m * (q - m))))) (fun q => min 0 (c * f q)) := by
  intro m hm q hq
  --> m : ℝ;  hm : m > 0;  q : ℝ;  hq : q > 0
  --> ⊢ (∃ d_1, ∀ p > 0, … m p ≤ (fun q => c * f q) q + d_1 * (p - q)) ∧ (m ≤ q → (fun q => min 0 (c * f q)) m ≤ (fun q => c * f q) q)
  obtain ⟨m0, m1, m2⟩ := h m hm
  --> m0 : 0 ≤ f m;  m1 : 0 ≤ d m;  m2 : ∀ q > 0, f m * (1 - d m * (q - m)) ≤ f q
  obtain ⟨q0, q1, q2⟩ := h q hq
  --> q0 : 0 ≤ f q;  q1 : 0 ≤ d q;  q2 : ∀ q_1 > 0, f q * (1 - d q * (q_1 - q)) ≤ f q_1
  rcases le_total 0 c with hc | hc
  --> hc : 0 ≤ c
  · refine ⟨⟨-c * f m * d m, fun p hp => (min_le_right _ _).trans ?_⟩, fun _ => (min_le_left _ _).trans (mul_nonneg hc q0)⟩
    --> p : ℝ;  hp : p > 0
    --> ⊢ c * (f m * (1 - d m * (p - m))) ≤ (fun q => c * f q) q + -c * f m * d m * (p - q)
    linarith [mul_le_mul_of_nonneg_left (m2 q hq) hc]
  --> hc : c ≤ 0
  · refine ⟨⟨-c * f q * d q, fun p hp => (min_le_left _ _).trans ?_⟩, fun H => (min_le_right _ _).trans (mul_le_mul_of_nonpos_left ?_ hc)⟩
    --> p : ℝ;  hp : p > 0  ⊢ c * f p ≤ (fun q => c * f q) q + -c * f q * d q * (p - q)
    · linarith [mul_le_mul_of_nonpos_left (q2 p hp) hc]
    --> H : m ≤ q  ⊢ f q ≤ f m
    · linarith [q2 m hm, mul_nonneg (mul_nonneg q0 q1) (sub_nonneg.2 H)]
lemma Low.ex (c : ℝ) {t : ℝ} (ht : 0 ≤ t) : Low (fun q => c * exp (-t * q))
    (fun m q => min (c * exp (-t * q)) (c * (exp (-t * m) * (1 - t * (q - m))))) (fun q => min 0 (c * exp (-t * q))) :=
  Low.base c (fun q => exp (-t * q)) (fun _ => t) fun m _ => ⟨(exp_pos _).le, ht, fun q _ => by
    --> ⊢ rexp (-t * m) * (1 - t * (q - m)) ≤ rexp (-t * q)
    rw [show -t * q = -t * m + -(t * (q - m)) by ring, exp_add]; gcongr; /-> ⊢ 1 - t * (q - m) ≤ rexp (-(t * (q - m))) -/ linarith [add_one_le_exp (-(t * (q - m)))]⟩
lemma Low.inv (c : ℝ) : Low (fun q => c * (1 / q))
    (fun m q => min (c * (1 / q)) (c * (1 / m * (1 - 1 / m * (q - m))))) (fun q => min 0 (c * (1 / q))) :=
  Low.base c (fun q => 1 / q) (fun m => 1 / m) fun m hm => ⟨by positivity, by positivity, fun q hq => by
    --> ⊢ 1 / m * (1 - 1 / m * (q - m)) ≤ 1 / q
    field_simp; /-> ⊢ q * (m - (q - m)) ≤ m ^ 2 -/ nlinarith [sq_nonneg (m - q)]⟩
lemma Low.rt (c : ℝ) : Low (fun q => c * (1 / √q))
    (fun m q => min (c * (1 / √q)) (c * (1 / √m * (1 - 1 / (2 * m) * (q - m))))) (fun q => min 0 (c * (1 / √q))) :=
  Low.base c (fun q => 1 / √q) (fun m => 1 / (2 * m)) fun m hm => ⟨by positivity, by positivity, fun q hq => by
    --> ⊢ 1 / √m * (1 - 1 / (2 * m) * (q - m)) ≤ 1 / √q
    obtain ⟨a, ha, rfl⟩ : ∃ a > 0, a ^ 2 = m := ⟨√m, sqrt_pos.2 hm, sq_sqrt hm.le⟩
    --> ⊢ 1 / √(a ^ 2) * (1 - 1 / (2 * a ^ 2) * (q - a ^ 2)) ≤ 1 / √q
    obtain ⟨b, hb, rfl⟩ : ∃ a > 0, a ^ 2 = q := ⟨√q, sqrt_pos.2 hq, sq_sqrt hq.le⟩
    --> ⊢ 1 / √(a ^ 2) * (1 - 1 / (2 * a ^ 2) * (b ^ 2 - a ^ 2)) ≤ 1 / √(b ^ 2)
    rw [sqrt_sq ha.le, sqrt_sq hb.le]; field_simp
    --> ⊢ b * (a ^ 2 * 2 - (b ^ 2 - a ^ 2)) ≤ a ^ 3 * 2
    nlinarith [mul_nonneg (sq_nonneg (a - b)) (show 0 ≤ 2 * a + b by positivity)]⟩

lemma find_cell (x : ℕ → ℝ) (q : ℝ) (n : ℕ) (hn : 0 < n) (h0 : x 0 ≤ q) (h1 : q ≤ x n) : ∃ i < n, x i ≤ q ∧ q ≤ x (i + 1) := by
  induction n, hn using Nat.le_induction with
  | base => exact ⟨0, by simp, h0, h1⟩
  | succ n hn ih =>
    rcases le_total q (x n) with h | h
    · obtain ⟨i, hi, H⟩ := ih h; exact ⟨i, by omega, H⟩
    · exact ⟨n, by omega, h, h1⟩

lemma Low.check {f g h} (a : Low f g h) (x : ℕ → ℝ) (n : ℕ) (hn : 0 < n) (hx : ∀ i, 0 < x i) (h1 : 0 ≤ h (x n))
    (h2 : ∀ i < n, 0 ≤ g ((x i + x (i + 1)) / 2) (x i) ∧ 0 ≤ g ((x i + x (i + 1)) / 2) (x (i + 1))) (q : ℝ) (hq : x 0 ≤ q) : 0 ≤ f q := by
  have q0 := (hx 0).trans_le hq
  --> q0 : 0 < q
  rcases le_total q (x n) with H | H
  --> H : q ≤ x n
  · obtain ⟨i, hi, l, u⟩ := find_cell x q n hn hq H
    --> i : ℕ;  hi : i < n;  l : x i ≤ q;  u : q ≤ x (i + 1)
    obtain ⟨d, hd⟩ := (a ((x i + x (i + 1)) / 2) (by linarith [hx i, hx (i + 1)]) q q0).1
    --> d : ℝ;  hd : ∀ p > 0, g ((x i + x (i + 1)) / 2) p ≤ f q + d * (p - q)
    have a1 := (h2 i hi).1.trans (hd _ (hx i))
    --> a1 : 0 ≤ f q + d * (x i - q)
    have a2 := (h2 i hi).2.trans (hd _ (hx (i + 1)))
    --> a2 : 0 ≤ f q + d * (x (i + 1) - q)
    rcases le_total 0 d with e | e <;> nlinarith
  --> H : x n ≤ q
  · exact h1.trans ((a _ (hx n) q q0).2 H)

/-! ### Inequalities in three variables -/
def pt (z : ℕ → ℝ) : Space := !₂[z 0, z 1, z 2]
def co (x : Space) (d : ℕ) : ℝ := if d = 0 then x 0 else if d = 1 then x 1 else x 2
lemma dsq_pt (x : Space) (z : ℕ → ℝ) : ‖x - pt z‖ ^ 2 = ∑ d ∈ range 3, (co x d - z d) ^ 2 := by
  simp [dsq, pt, co, sum_range_succ]
lemma pt_pt (y z : ℕ → ℝ) : ‖pt y - pt z‖ ^ 2 = (y 0 - z 0) ^ 2 + (y 1 - z 1) ^ 2 + (y 2 - z 2) ^ 2 := by
  simp [dsq, pt]

def vtx (c s h d : ℝ) : ℝ := if c < 0 then exp (s * (h ^ 2 / 4 - d ^ 2)) else
  exp (s * h * (|d| + h / 2) - s * d ^ 2) * max 0 (1 - s * h * (|d| + h / 2))
lemma vtx_nonneg (c s h d : ℝ) : 0 ≤ vtx c s h d := by unfold vtx; /-> ⊢ 0 ≤ if c < 0 then rexp (s * (h ^ 2 / 4 - d ^ 2)) else rexp (s * h * (|d| + h / 2) - s * d ^ 2) * max 0 (1 - s * h * (|d| + h / 2)) -/ split_ifs <;> positivity

lemma vtx_neg {c s θ : ℝ} (hc : c < 0) (hs : 0 ≤ s) (h d : ℝ) (h0 : 0 ≤ θ) (h1 : θ ≤ 1) :
    exp (-s * (d + θ * h) ^ 2) ≤ (1 - θ) * vtx c s h d + θ * vtx c s h (d + h) := by
  simp only [vtx, if_pos hc]
  --> ⊢ rexp (-s * (d + θ * h) ^ 2) ≤ (1 - θ) * rexp (s * (h ^ 2 / 4 - d ^ 2)) + θ * rexp (s * (h ^ 2 / 4 - (d + h) ^ 2))
  refine le_trans (exp_le_exp.2 ?_) (convexOn_exp.2 trivial trivial (sub_nonneg.2 h1) h0 (by ring))
  --> ⊢ -s * (d + θ * h) ^ 2 ≤ (1 - θ) • (s * (h ^ 2 / 4 - d ^ 2)) + θ • (s * (h ^ 2 / 4 - (d + h) ^ 2))
  simp only [smul_eq_mul]; /-> ⊢ -s * (d + θ * h) ^ 2 ≤ (1 - θ) * (s * (h ^ 2 / 4 - d ^ 2)) + θ * (s * (h ^ 2 / 4 - (d + h) ^ 2)) -/ nlinarith [mul_nonneg hs (sq_nonneg (h * (2 * θ - 1)))]

lemma vtx_pos {c s θ h : ℝ} (hc : ¬ c < 0) (hs : 0 ≤ s) (hh : 0 ≤ h) (d : ℝ) (h0 : 0 ≤ θ) (h1 : θ ≤ 1) :
    (1 - θ) * vtx c s h d + θ * vtx c s h (d + h) ≤ exp (-s * (d + θ * h) ^ 2) := by
  simp only [vtx, if_neg hc]
  --> ⊢ (1 - θ) * (rexp (s * h * (|d| + h / 2) - s * d ^ 2) * max 0 (1 - s * h * (|d| + h / 2))) + θ * (rexp (s * h * (|d + h| + h / 2) - s * (d + h) ^ 2) * max 0 (1 - s * h * (|d + h| + h / 2))) ≤ rexp (-s * (d + θ * h) ^ 2)
  have sh := mul_nonneg hs hh
  --> sh : 0 ≤ s * h
  have b1 : |s * h * (d + h / 2)| ≤ s * h * (|d| + h / 2) := by
    rw [abs_mul, abs_of_nonneg sh]; gcongr; rw [abs_le]; /-> ⊢ -(|d| + h / 2) ≤ d + h / 2 ∧ d + h / 2 ≤ |d| + h / 2 -/ constructor <;> linarith [le_abs_self d, neg_abs_le d]
  have b2 : |s * h * (d + h / 2)| ≤ s * h * (|d + h| + h / 2) := by
    rw [abs_mul, abs_of_nonneg sh]; gcongr; rw [abs_le]; /-> ⊢ -(|d + h| + h / 2) ≤ d + h / 2 ∧ d + h / 2 ≤ |d + h| + h / 2 -/ constructor <;> linarith [le_abs_self (d + h), neg_abs_le (d + h)]
  generalize s * h * (|d| + h / 2) = Y at *
  --> Y : ℝ;  b1 : |s * h * (d + h / 2)| ≤ Y
  --> ⊢ (1 - θ) * (rexp (Y - s * d ^ 2) * max 0 (1 - Y)) + … ≤ rexp (-s * (d + θ * h) ^ 2)
  generalize s * h * (|d + h| + h / 2) = Y' at *
  --> Y' : ℝ;  b2 : |s * h * (d + h / 2)| ≤ Y'
  --> ⊢ … + θ * (rexp (Y' - s * (d + h) ^ 2) * max 0 (1 - Y')) ≤ rexp (-s * (d + θ * h) ^ 2)
  generalize hy : s * h * (d + h / 2) = y at *
  --> y : ℝ;  hy : s * h * (d + h / 2) = y;  b1 : |y| ≤ Y;  b2 : |y| ≤ Y'
  rcases le_total 1 |y| with H | H
  --> H : 1 ≤ |y|
  · rw [max_eq_left (by linarith), max_eq_left (by linarith)]; /-> ⊢ (1 - θ) * (rexp (Y - s * d ^ 2) * 0) + θ * (rexp (Y' - s * (d + h) ^ 2) * 0) ≤ rexp (-s * (d + θ * h) ^ 2) -/ simp [(exp_pos _).le]
  --> H : |y| ≤ 1
  have k (y Y u : ℝ) (a : |y| ≤ 1) (b : |y| ≤ Y) : exp (Y - u) * max 0 (1 - Y) ≤ exp (-u - y) * (1 + y) := by
    rw [abs_le] at a b
    --> a : -1 ≤ y ∧ y ≤ 1;  b : -Y ≤ y ∧ y ≤ Y
    rw [show Y - u = (-u - y) + (Y + y) by ring, exp_add, mul_assoc]; gcongr
    --> ⊢ rexp (Y + y) * max 0 (1 - Y) ≤ 1 + y
    rcases le_or_gt 1 Y with e | e
    --> e : 1 ≤ Y
    · rw [max_eq_left (by linarith)]; /-> ⊢ rexp (Y + y) * 0 ≤ 1 + y -/ linarith
    --> e : Y < 1
    · rw [max_eq_right (by linarith)]
      --> ⊢ rexp (Y + y) * (1 - Y) ≤ 1 + y
      refine (mul_le_mul_of_nonneg_right (exp_le_two_add_div_two_sub (by linarith) (by linarith)) (by linarith)).trans ?_
      --> ⊢ (2 + (Y + y)) / (2 - (Y + y)) * (1 - Y) ≤ 1 + y
      rw [div_mul_eq_mul_div, div_le_iff₀ (by linarith)]; /-> ⊢ (2 + (Y + y)) * (1 - Y) ≤ (1 + y) * (2 - (Y + y)) -/ nlinarith
  have k1 := mul_le_mul_of_nonneg_left (k y Y (s * d ^ 2) H b1) (sub_nonneg.2 h1)
  --> k1 : (1 - θ) * (rexp (Y - s * d ^ 2) * max 0 (1 - Y)) ≤ (1 - θ) * (rexp (-(s * d ^ 2) - y) * (1 + y))
  have k2 := mul_le_mul_of_nonneg_left (k (-y) Y' (s * (d + h) ^ 2) (by rwa [abs_neg]) (by rwa [abs_neg])) h0
  --> k2 : θ * (rexp (Y' - s * (d + h) ^ 2) * max 0 (1 - Y')) ≤ θ * (rexp (-(s * (d + h) ^ 2) - -y) * (1 + -y))
  rw [show -(s * (d + h) ^ 2) - -y = -(s * d ^ 2) - y by rw [← hy]; ring] at k2
  --> k2 : θ * (rexp (Y' - s * (d + h) ^ 2) * max 0 (1 - Y')) ≤ θ * (rexp (-(s * d ^ 2) - y) * (1 + -y))
  calc _ ≤ exp (-(s * d ^ 2) - y) * ((1 - 2 * θ) * y + 1) := by linarith
    _ ≤ exp (-(s * d ^ 2) - y) * exp ((1 - 2 * θ) * y) := by gcongr; /-> ⊢ (1 - 2 * θ) * y + 1 ≤ rexp ((1 - 2 * θ) * y) -/ exact add_one_le_exp _
    _ ≤ _ := by
      rw [← exp_add, exp_le_exp, ← hy]; /-> ⊢ -(s * d ^ 2) - s * h * (d + h / 2) + (1 - 2 * θ) * (s * h * (d + h / 2)) ≤ -s * (d + θ * h) ^ 2 -/ nlinarith [mul_nonneg (mul_nonneg sh hh) (mul_nonneg h0 (sub_nonneg.2 h1))]

section box
variable (n : ℕ) (c s : ℕ → ℝ) (z : ℕ → ℕ → ℝ) (C : ℝ)

def far (u s : ℝ) (z lo hi : ℕ → ℝ) : ℝ :=
  if u < 0 then u * exp (-s * ∑ d ∈ range 3, max 0 (max (lo d - z d) (z d - hi d)) ^ 2) else 0

def Leaf (lo hi : ℕ → ℝ) (m cnt : ℕ) (ix : ℕ → ℕ) : Prop :=
  let w (d j t : ℕ) := vtx (c (ix t)) (s (ix t)) ((hi d - lo d) / m) (lo d + j * ((hi d - lo d) / m) - z (ix t) d)
  0 < m ∧ (∀ t < cnt, ix t < n) ∧ ∀ i < m + 1, ∀ j < m + 1, ∀ l < m + 1,
    0 ≤ C + ∑ k ∈ range n, far (c k * (1 - (∑ t ∈ range cnt, if ix t = k then 1 else 0 : ℕ))) (s k) (z k) lo hi +
      ∑ t ∈ range cnt, c (ix t) * w 0 i t * w 1 j t * w 2 l t

lemma leaf_ok (hs : ∀ k < n, 0 ≤ s k) {lo hi m cnt ix} (H : Leaf n c s z C lo hi m cnt ix) (x : Space)
    (hx : ∀ d < 3, lo d ≤ co x d ∧ co x d ≤ hi d) : 0 ≤ C + ∑ k ∈ range n, c k * gs (s k) (pt (z k)) x := by
  unfold Leaf at H; extract_lets w at H
  --> w : ℕ → ℕ → ℕ → ℝ
  --> H : 0 < m ∧ (∀ t < cnt, ix t < n) ∧ ∀ i < m + 1, ∀ j < m + 1, ∀ l < m + 1, 0 ≤ C + ∑ k ∈ range n, far (c k * (1 - ↑(∑ t ∈ range cnt, if ix t = k then 1 else 0))) (s k) (z k) lo hi + ∑ t ∈ range cnt, c (ix t) * w 0 i t * w 1 j t * w 2 l t
  obtain ⟨hm, hix, H⟩ := H
  --> hm : 0 < m;  hix : ∀ t < cnt, ix t < n
  --> H : ∀ i < m + 1, ∀ j < m + 1, ∀ l < m + 1, 0 ≤ C + ∑ k ∈ range n, far (c k * (1 - ↑(∑ t ∈ range cnt, if ix t = k then 1 else 0))) (s k) (z k) lo hi + ∑ t ∈ range cnt, c (ix t) * w 0 i t * w 1 j t * w 2 l t
  have cell : ∀ d < 3, ∃ j < m, ∃ θ : ℝ, 0 ≤ θ ∧ 0 ≤ 1 - θ ∧ ∀ t < cnt, ∀ p ≥ 0,
      p * (c (ix t) * ((1 - θ) * w d j t + θ * w d (j + 1) t)) ≤ p * (c (ix t) * exp (-s (ix t) * (co x d - z (ix t) d) ^ 2)) := by
    intro d hd
    --> d : ℕ;  hd : d < 3
    obtain ⟨l, u⟩ := hx d hd
    --> l : lo d ≤ co x d;  u : co x d ≤ hi d
    have hh : 0 ≤ (hi d - lo d) / m := div_nonneg (by linarith) (by positivity)
    obtain ⟨j, hj, a, b⟩ := find_cell (fun j => lo d + j * ((hi d - lo d) / m)) (co x d) m hm (by simpa) (by
      --> ⊢ co x d ≤ lo d + ↑m * ((hi d - lo d) / ↑m)
      rw [mul_div_cancel₀ _ (by positivity)]; /-> ⊢ co x d ≤ lo d + (hi d - lo d) -/ linarith)
    --> j : ℕ;  hj : j < m;  a : lo d + ↑j * ((hi d - lo d) / ↑m) ≤ co x d
    --> b : co x d ≤ lo d + ↑(j + 1) * ((hi d - lo d) / ↑m)
    obtain ⟨η, θ, a0, a1, a2, a3⟩ := (Convex.mem_Icc (a.trans b)).1 ⟨a, b⟩
    --> η θ : ℝ;  a0 : 0 ≤ η;  a1 : 0 ≤ θ;  a2 : η + θ = 1
    --> a3 : η * (lo d + ↑j * ((hi d - lo d) / ↑m)) + θ * (lo d + ↑(j + 1) * ((hi d - lo d) / ↑m)) = co x d
    obtain rfl : η = 1 - θ := by linarith
    refine ⟨j, hj, θ, a1, a0, fun t ht p hp => mul_le_mul_of_nonneg_left ?_ hp⟩
    --> t : ℕ;  ht : t < cnt;  p : ℝ;  hp : p ≥ 0
    --> ⊢ c (ix t) * ((1 - θ) * w d j t + θ * w d (j + 1) t) ≤ c (ix t) * rexp (-s (ix t) * (co x d - z (ix t) d) ^ 2)
    simp only [w]; generalize (hi d - lo d) / m = h at *
    --> h : ℝ;  hh : 0 ≤ h;  a : lo d + ↑j * h ≤ co x d;  b : co x d ≤ lo d + ↑(j + 1) * h
    --> a3 : (1 - θ) * (lo d + ↑j * h) + θ * (lo d + ↑(j + 1) * h) = co x d
    --> ⊢ c (ix t) * ((1 - θ) * vtx (c (ix t)) (s (ix t)) h (lo d + ↑j * h - z (ix t) d) + θ * vtx (c (ix t)) (s (ix t)) h (lo d + ↑(j + 1) * h - z (ix t) d)) ≤ …
    rw [show lo d + (j + 1 : ℕ) * h - z (ix t) d = lo d + j * h - z (ix t) d + h by push_cast; /-> ⊢ lo d + (↑j + 1) * h - z (ix t) d = lo d + ↑j * h - z (ix t) d + h -/ ring,
      show co x d - z (ix t) d = lo d + j * h - z (ix t) d + θ * h by rw [← a3]; push_cast; /-> ⊢ (1 - θ) * (lo d + ↑j * h) + θ * (lo d + (↑j + 1) * h) - z (ix t) d = lo d + ↑j * h - z (ix t) d + θ * h -/ ring]
    --> ⊢ c (ix t) * (… + θ * vtx (c (ix t)) (s (ix t)) h (lo d + ↑j * h - z (ix t) d + h)) ≤ c (ix t) * rexp (-s (ix t) * (lo d + ↑j * h - z (ix t) d + θ * h) ^ 2)
    by_cases hc : c (ix t) < 0
    --> hc : c (ix t) < 0
    · exact mul_le_mul_of_nonpos_left (vtx_neg hc (hs _ (hix t ht)) _ _ a1 (by linarith)) hc.le
    --> hc : ¬c (ix t) < 0
    · exact mul_le_mul_of_nonneg_left (vtx_pos hc (hs _ (hix t ht)) hh _ a1 (by linarith)) (not_lt.1 hc)
  obtain ⟨i, hi', α, a0, a1, a2⟩ := cell 0 (by omega)
  --> i : ℕ;  hi' : i < m;  α : ℝ;  a0 : 0 ≤ α;  a1 : 0 ≤ 1 - α
  --> a2 : ∀ t < cnt, ∀ p ≥ 0, p * (c (ix t) * ((1 - α) * w 0 i t + α * w 0 (i + 1) t)) ≤ p * (c (ix t) * rexp (-s (ix t) * (co x 0 - z (ix t) 0) ^ 2))
  obtain ⟨j, hj, β, b0, b1, b2⟩ := cell 1 (by omega)
  --> j : ℕ;  hj : j < m;  β : ℝ;  b0 : 0 ≤ β;  b1 : 0 ≤ 1 - β
  --> b2 : ∀ t < cnt, ∀ p ≥ 0, p * (c (ix t) * ((1 - β) * w 1 j t + β * w 1 (j + 1) t)) ≤ p * (c (ix t) * rexp (-s (ix t) * (co x 1 - z (ix t) 1) ^ 2))
  obtain ⟨l, hl, γ, c0, c1, c2⟩ := cell 2 (by omega)
  --> l : ℕ;  hl : l < m;  γ : ℝ;  c0 : 0 ≤ γ;  c1 : 0 ≤ 1 - γ
  --> c2 : ∀ t < cnt, ∀ p ≥ 0, p * (c (ix t) * ((1 - γ) * w 2 l t + γ * w 2 (l + 1) t)) ≤ p * (c (ix t) * rexp (-s (ix t) * (co x 2 - z (ix t) 2) ^ 2))
  have f1 : ∀ k ∈ range n, ∀ u, far u (s k) (z k) lo hi ≤ u * gs (s k) (pt (z k)) x := by
    intro k hk u; unfold far; split_ifs with hu
    --> k : ℕ;  hk : k ∈ range n;  u : ℝ;  hu : u < 0
    --> ⊢ u * rexp (-s k * ∑ d ∈ range 3, max 0 (max (lo d - z k d) (z k d - hi d)) ^ 2) ≤ u * gs (s k) (pt (z k)) x
    · refine mul_le_mul_of_nonpos_left (exp_le_exp.2 (mul_le_mul_of_nonpos_left ?_ (neg_nonpos.2 (hs k (mem_range.1 hk))))) hu.le
      --> ⊢ ∑ d ∈ range 3, max 0 (max (lo d - z k d) (z k d - hi d)) ^ 2 ≤ ‖x - pt (z k)‖ ^ 2
      rw [dsq_pt]; refine sum_le_sum fun d hd => ?_
      --> d : ℕ;  hd : d ∈ range 3  ⊢ max 0 (max (lo d - z k d) (z k d - hi d)) ^ 2 ≤ (co x d - z k d) ^ 2
      obtain ⟨l, u⟩ := hx d (mem_range.1 hd)
      --> hl : l✝ < m;  c2 : ∀ t < cnt, ∀ p ≥ 0, p * (c (ix t) * ((1 - γ) * w 2 l✝ t + γ * w 2 (l✝ + 1) t)) ≤ …
      --> hu : u✝ < 0;  l : lo d ≤ co x d;  u : co x d ≤ hi d
      rw [← sq_abs (co x d - _)]; gcongr
      --> ⊢ max 0 (max (lo d - z k d) (z k d - hi d)) ≤ |co x d - z k d|
      refine max_le (abs_nonneg _) (max_le ?_ ?_) <;> linarith [le_abs_self (co x d - z k d), neg_abs_le (co x d - z k d)]
    --> k : ℕ;  hk : k ∈ range n;  u : ℝ;  hu : ¬u < 0  ⊢ 0 ≤ u * gs (s k) (pt (z k)) x
    · exact mul_nonneg (not_lt.1 hu) (gs_pos ..).le
  have f2 := sum_le_sum fun k hk => f1 k hk (c k * (1 - (∑ t ∈ range cnt, if ix t = k then 1 else 0 : ℕ)))
  --> f2 : ∑ i ∈ range n, far (c i * (1 - ↑(∑ t ∈ range cnt, if ix t = i then 1 else 0))) (s i) (z i) lo hi ≤ ∑ i ∈ range n, c i * (1 - ↑(∑ t ∈ range cnt, if ix t = i then 1 else 0)) * gs (s i) (pt (z i)) x
  generalize ∑ k ∈ range n, far _ (s k) (z k) lo hi = F at H f2
  --> F : ℝ
  --> H : ∀ i < m + 1, ∀ j < m + 1, ∀ l < m + 1, 0 ≤ C + F + ∑ t ∈ range cnt, c (ix t) * w 0 i t * w 1 j t * w 2 l t
  --> f2 : F ≤ ∑ i ∈ range n, c i * (1 - ↑(∑ t ∈ range cnt, if ix t = i then 1 else 0)) * gs (s i) (pt (z i)) x
  have f3 : ∑ k ∈ range n, c k * (1 - (∑ t ∈ range cnt, if ix t = k then 1 else 0 : ℕ)) * gs (s k) (pt (z k)) x =
      ∑ k ∈ range n, c k * gs (s k) (pt (z k)) x - ∑ t ∈ range cnt, c (ix t) * gs (s (ix t)) (pt (z (ix t))) x := by
    simp only [Nat.cast_sum, mul_sub, sub_mul, mul_one, sum_sub_distrib, mul_sum, sum_mul]
    --> ⊢ ∑ x_1 ∈ range n, c x_1 * gs (s x_1) (pt (z x_1)) x - ∑ x_1 ∈ range n, ∑ i ∈ range cnt, c x_1 * ↑(if ix i = x_1 then 1 else 0) * gs (s x_1) (pt (z x_1)) x = …
    rw [sum_comm]; congr 1
    --> ⊢ ∑ y ∈ range cnt, ∑ x_1 ∈ range n, c x_1 * ↑(if ix y = x_1 then 1 else 0) * gs (s x_1) (pt (z x_1)) x = …
    exact sum_congr rfl fun t ht => by simp [hix t (mem_range.1 ht)]
  have step (p a b : ℕ → ℝ) (θ : ℝ) (h0 : 0 ≤ θ) (h1 : 0 ≤ 1 - θ) (ha : 0 ≤ C + F + ∑ t ∈ range cnt, a t) (hb : 0 ≤ C + F + ∑ t ∈ range cnt, b t)
      (e : ∀ t, p t = (1 - θ) * a t + θ * b t) : 0 ≤ C + F + ∑ t ∈ range cnt, p t := by
    simp only [e, sum_add_distrib, ← mul_sum]; /-> ⊢ 0 ≤ C + F + ((1 - θ) * ∑ i ∈ range cnt, a i + θ * ∑ i ∈ range cnt, b i) -/ linarith [mul_nonneg h1 ha, mul_nonneg h0 hb]
  let u (d j : ℕ) (θ : ℝ) (t : ℕ) := (1 - θ) * w d j t + θ * w d (j + 1) t
  have s1 : ∀ j < m + 1, ∀ l < m + 1, 0 ≤ C + F + ∑ t ∈ range cnt, c (ix t) * u 0 i α t * w 1 j t * w 2 l t :=
    fun j hj l hl => step _ _ _ α a0 a1 (H i (by omega) j hj l hl) (H (i + 1) (by omega) j hj l hl) fun t => by simp only [u]; ring
  have s2 : ∀ l < m + 1, 0 ≤ C + F + ∑ t ∈ range cnt, c (ix t) * u 0 i α t * u 1 j β t * w 2 l t :=
    fun l hl => step _ _ _ β b0 b1 (s1 j (by omega) l hl) (s1 (j + 1) (by omega) l hl) fun t => by simp only [u]; /-> hl✝ : l✝ < m;  c2 : ∀ t < cnt, ∀ p ≥ 0, p * (c (ix t) * ((1 - γ) * w 2 l✝ t + γ * w 2 (l✝ + 1) t)) ≤ …;  hl : l < m + 1;  t : ℕ  ⊢ c (ix t) * ((1 - α) * w 0 i t + α * w 0 (i + 1) t) * ((1 - β) * w 1 j t + β * w 1 (j + 1) t) * w 2 l t = (1 - β) * (c (ix t) * ((1 - α) * w 0 i t + α * w 0 (i + 1) t) * w 1 j t * w 2 l t) + β * (c (ix t) * ((1 - α) * w 0 i t + α * w 0 (i + 1) t) * w 1 (j + 1) t * w 2 l t) -/ ring
  have s3 : 0 ≤ C + F + ∑ t ∈ range cnt, c (ix t) * u 0 i α t * u 1 j β t * u 2 l γ t :=
    step _ _ _ γ c0 c1 (s2 l (by omega)) (s2 (l + 1) (by omega)) fun t => by simp only [u]; /-> t : ℕ  ⊢ c (ix t) * ((1 - α) * w 0 i t + α * w 0 (i + 1) t) * ((1 - β) * w 1 j t + β * w 1 (j + 1) t) * ((1 - γ) * w 2 l t + γ * w 2 (l + 1) t) = (1 - γ) * (c (ix t) * ((1 - α) * w 0 i t + α * w 0 (i + 1) t) * ((1 - β) * w 1 j t + β * w 1 (j + 1) t) * w 2 l t) + γ * (c (ix t) * ((1 - α) * w 0 i t + α * w 0 (i + 1) t) * ((1 - β) * w 1 j t + β * w 1 (j + 1) t) * w 2 (l + 1) t) -/ ring
  have : ∑ t ∈ range cnt, c (ix t) * u 0 i α t * u 1 j β t * u 2 l γ t ≤ ∑ t ∈ range cnt, c (ix t) * gs (s (ix t)) (pt (z (ix t))) x := by
    refine sum_le_sum fun t ht => ?_
    --> t : ℕ;  ht : t ∈ range cnt
    --> ⊢ c (ix t) * u 0 i α t * u 1 j β t * u 2 l γ t ≤ c (ix t) * gs (s (ix t)) (pt (z (ix t))) x
    have ht := mem_range.1 ht
    --> ht : t < cnt
    have un (d j θ) (h0 : 0 ≤ θ) (h1 : 0 ≤ 1 - θ) : 0 ≤ u d j θ t :=
      add_nonneg (mul_nonneg h1 (vtx_nonneg ..)) (mul_nonneg h0 (vtx_nonneg ..))
    have ep (d) := (exp_pos (-s (ix t) * (co x d - z (ix t) d) ^ 2)).le
    --> ep : ∀ (d : ℕ), 0 ≤ rexp (-s (ix t) * (co x d - z (ix t) d) ^ 2)
    have x1 := a2 t ht _ (mul_nonneg (un 1 j β b0 b1) (un 2 l γ c0 c1))
    --> x1 : u 1 j β t * u 2 l γ t * (c (ix t) * ((1 - α) * w 0 i t + α * w 0 (i + 1) t)) ≤ u 1 j β t * u 2 l γ t * (c (ix t) * rexp (-s (ix t) * (co x 0 - z (ix t) 0) ^ 2))
    have x2 := b2 t ht _ (mul_nonneg (ep 0) (un 2 l γ c0 c1))
    --> x2 : rexp (-s (ix t) * (co x 0 - z (ix t) 0) ^ 2) * u 2 l γ t * (c (ix t) * ((1 - β) * w 1 j t + β * w 1 (j + 1) t)) ≤ rexp (-s (ix t) * (co x 0 - z (ix t) 0) ^ 2) * u 2 l γ t * (c (ix t) * rexp (-s (ix t) * (co x 1 - z (ix t) 1) ^ 2))
    have x3 := c2 t ht _ (mul_nonneg (ep 0) (ep 1))
    --> x3 : rexp (-s (ix t) * (co x 0 - z (ix t) 0) ^ 2) * rexp (-s (ix t) * (co x 1 - z (ix t) 1) ^ 2) * (c (ix t) * ((1 - γ) * w 2 l t + γ * w 2 (l + 1) t)) ≤ rexp (-s (ix t) * (co x 0 - z (ix t) 0) ^ 2) * rexp (-s (ix t) * (co x 1 - z (ix t) 1) ^ 2) * (c (ix t) * rexp (-s (ix t) * (co x 2 - z (ix t) 2) ^ 2))
    simp only [gs, dsq_pt, sum_range_succ, sum_range_zero, zero_add, mul_add (-s _), exp_add]
    --> ⊢ … ≤ c (ix t) * (rexp (-s (ix t) * (co x 0 - z (ix t) 0) ^ 2) * rexp (-s (ix t) * (co x 1 - z (ix t) 1) ^ 2) * rexp (-s (ix t) * (co x 2 - z (ix t) 2) ^ 2))
    simp only [u] at x1 x2 ⊢
    --> x1 : ((1 - β) * w 1 j t + β * w 1 (j + 1) t) * ((1 - γ) * w 2 l t + γ * w 2 (l + 1) t) * … ≤ ((1 - β) * w 1 j t + β * w 1 (j + 1) t) * ((1 - γ) * w 2 l t + γ * w 2 (l + 1) t) * …
    --> x2 : … * ((1 - γ) * w 2 l t + γ * w 2 (l + 1) t) * … ≤ … * ((1 - γ) * w 2 l t + γ * w 2 (l + 1) t) * …
    --> ⊢ c (ix t) * ((1 - α) * w 0 i t + α * w 0 (i + 1) t) * ((1 - β) * w 1 j t + β * w 1 (j + 1) t) * ((1 - γ) * w 2 l t + γ * w 2 (l + 1) t) ≤ …
    linear_combination x1 + x2 + x3
  linarith

theorem tree_ok (hs : ∀ k < n, 0 ≤ s k) (T r : ℕ) (lo hi : ℕ → ℕ → ℝ) (ch ax m cnt : ℕ → ℕ) (ix : ℕ → ℕ → ℕ) (hr : r < T)
    (hz : ∀ k < n, ∀ d < 3, lo r d + 500 ≤ z k d ∧ z k d + 500 ≤ hi r d)
    (hf : 0 ≤ C - ∑ k ∈ range n, |c k| * exp (-s k * 250000))
    (H : ∀ i < T, if i < ch i then ch i + 1 < T ∧ ∀ d < 3, lo (ch i) d ≤ lo i d ∧ hi i d ≤ hi (ch i + 1) d ∧
        (if d = ax i then lo (ch i + 1) d ≤ hi (ch i) d else hi i d ≤ hi (ch i) d ∧ lo (ch i + 1) d ≤ lo i d)
      else Leaf n c s z C (lo i) (hi i) (m i) (cnt i) (ix i)) (x : Space) :
    0 ≤ C + ∑ k ∈ range n, c k * gs (s k) (pt (z k)) x := by
  have key (j : ℕ) : ∀ i < T, T ≤ i + j → (∀ d < 3, lo i d ≤ co x d ∧ co x d ≤ hi i d) → 0 ≤ C + ∑ k ∈ range n, c k * gs (s k) (pt (z k)) x := by
    induction j with
    --> ⊢ ∀ i < T, T ≤ i + 0 → …
    | zero => intro i a b; /-> i : ℕ;  a : i < T;  b : T ≤ i + 0 -/ omega
    | succ j ih =>
      --> ih : ∀ i < T, T ≤ i + j → (∀ d < 3, lo i d ≤ co x d ∧ co x d ≤ hi i d) → 0 ≤ C + ∑ k ∈ range n, c k * gs (s k) (pt (z k)) x
      --> ⊢ ∀ i < T, T ≤ i + (j + 1) → …
      intro i a b hx
      --> i : ℕ;  a : i < T;  b : T ≤ i + (j + 1);  hx : ∀ d < 3, lo i d ≤ co x d ∧ co x d ≤ hi i d
      have h := H i a
      --> h : if i < ch i then ch i + 1 < T ∧ ∀ d < 3, lo (ch i) d ≤ lo i d ∧ hi i d ≤ hi (ch i + 1) d ∧ if d = ax i then lo (ch i + 1) d ≤ hi (ch i) d else hi i d ≤ hi (ch i) d ∧ lo (ch i + 1) d ≤ lo i d else Leaf n c s z C (lo i) (hi i) (m i) (cnt i) (ix i)
      split_ifs at h with e
      --> e : i < ch i
      --> h : ch i + 1 < T ∧ ∀ d < 3, lo (ch i) d ≤ lo i d ∧ hi i d ≤ hi (ch i + 1) d ∧ if d = ax i then lo (ch i + 1) d ≤ hi (ch i) d else hi i d ≤ hi (ch i) d ∧ lo (ch i + 1) d ≤ lo i d
      · rcases le_total (co x (ax i)) (hi (ch i) (ax i)) with u | u
        --> u : co x (ax i) ≤ hi (ch i) (ax i)
        · refine ih (ch i) (by omega) (by omega) fun d hd => ?_
          --> d : ℕ;  hd : d < 3  ⊢ lo (ch i) d ≤ co x d ∧ co x d ≤ hi (ch i) d
          obtain ⟨p, q, w⟩ := h.2 d hd; obtain ⟨_, _⟩ := hx d hd
          --> p : lo (ch i) d ≤ lo i d;  q : hi i d ≤ hi (ch i + 1) d
          --> w : if d = ax i then lo (ch i + 1) d ≤ hi (ch i) d else hi i d ≤ hi (ch i) d ∧ lo (ch i + 1) d ≤ lo i d
          --> left✝ : lo i d ≤ co x d;  right✝ : co x d ≤ hi i d
          split_ifs at w with e'
          --> e' : d = ax i;  w : lo (ch i + 1) d ≤ hi (ch i) d
          · subst e'; /-> hd : ax i < 3;  p : lo (ch i) (ax i) ≤ lo i (ax i);  q : hi i (ax i) ≤ hi (ch i + 1) (ax i);  left✝ : lo i (ax i) ≤ co x (ax i);  right✝ : co x (ax i) ≤ hi i (ax i);  w : lo (ch i + 1) (ax i) ≤ hi (ch i) (ax i)  ⊢ lo (ch i) (ax i) ≤ co x (ax i) ∧ co x (ax i) ≤ hi (ch i) (ax i) -/ constructor <;> linarith
          --> e' : ¬d = ax i;  w : hi i d ≤ hi (ch i) d ∧ lo (ch i + 1) d ≤ lo i d
          · constructor <;> linarith
        --> u : hi (ch i) (ax i) ≤ co x (ax i)
        · refine ih (ch i + 1) (by omega) (by omega) fun d hd => ?_
          --> d : ℕ;  hd : d < 3  ⊢ lo (ch i + 1) d ≤ co x d ∧ co x d ≤ hi (ch i + 1) d
          obtain ⟨p, q, w⟩ := h.2 d hd; obtain ⟨_, _⟩ := hx d hd
          --> p : lo (ch i) d ≤ lo i d;  q : hi i d ≤ hi (ch i + 1) d
          --> w : if d = ax i then lo (ch i + 1) d ≤ hi (ch i) d else hi i d ≤ hi (ch i) d ∧ lo (ch i + 1) d ≤ lo i d
          --> left✝ : lo i d ≤ co x d;  right✝ : co x d ≤ hi i d
          split_ifs at w with e'
          --> e' : d = ax i;  w : lo (ch i + 1) d ≤ hi (ch i) d
          · subst e'; /-> hd : ax i < 3;  p : lo (ch i) (ax i) ≤ lo i (ax i);  q : hi i (ax i) ≤ hi (ch i + 1) (ax i);  left✝ : lo i (ax i) ≤ co x (ax i);  right✝ : co x (ax i) ≤ hi i (ax i);  w : lo (ch i + 1) (ax i) ≤ hi (ch i) (ax i)  ⊢ lo (ch i + 1) (ax i) ≤ co x (ax i) ∧ co x (ax i) ≤ hi (ch i + 1) (ax i) -/ constructor <;> linarith
          --> e' : ¬d = ax i;  w : hi i d ≤ hi (ch i) d ∧ lo (ch i + 1) d ≤ lo i d
          · constructor <;> linarith
      --> e : ¬i < ch i;  h : Leaf n c s z C (lo i) (hi i) (m i) (cnt i) (ix i)
      · exact leaf_ok n c s z C hs h x hx
  by_cases hx : ∀ d < 3, lo r d ≤ co x d ∧ co x d ≤ hi r d
  --> hx : ∀ d < 3, lo r d ≤ co x d ∧ co x d ≤ hi r d
  · exact key T r hr (by omega) hx
  --> hx : ¬∀ d < 3, lo r d ≤ co x d ∧ co x d ≤ hi r d
  refine hf.trans ?_
  --> ⊢ C - ∑ k ∈ range n, |c k| * rexp (-s k * 250000) ≤ C + ∑ k ∈ range n, c k * gs (s k) (pt (z k)) x
  rw [sub_eq_add_neg, ← sum_neg_distrib]; gcongr with k hk
  --> k : ℕ;  hk : k ∈ range n  ⊢ -(|c k| * rexp (-s k * 250000)) ≤ c k * gs (s k) (pt (z k)) x
  push Not at hx; obtain ⟨d, hd, hx⟩ := hx
  --> d : ℕ;  hd : d < 3;  hx : lo r d ≤ co x d → hi r d < co x d
  obtain ⟨a, b⟩ := hz k (mem_range.1 hk) d hd
  --> a : lo r d + 500 ≤ z k d;  b : z k d + 500 ≤ hi r d
  have h1 : 250000 ≤ ‖x - pt (z k)‖ ^ 2 := by
    rw [dsq_pt]; refine le_trans ?_ (single_le_sum (fun _ _ => sq_nonneg _) (mem_range.2 hd))
    --> ⊢ 250000 ≤ (co x d - z k d) ^ 2
    rcases le_total (lo r d) (co x d) with u | u
    --> u : lo r d ≤ co x d
    · nlinarith [hx u]
    --> u : co x d ≤ lo r d
    · nlinarith
  have h2 : gs (s k) (pt (z k)) x ≤ exp (-s k * 250000) := exp_le_exp.2 (by nlinarith [hs k (mem_range.1 hk)])
  nlinarith [gs_pos (s k) (pt (z k)) x, neg_abs_le (c k), abs_nonneg (c k)]
end box

/-! ### Lattice sums -/
lemma theta1 {A : ℝ} (hA : 0 < A) (x : ℝ) (M : ℕ) {q : ℝ} (hq : q = exp (-π ^ 2 / A)) :
    ∑ n ∈ range M, exp (-A * (n + x) ^ 2) ≤ √(π / A) * (1 + 2 * q ^ 4 / (1 - q) + 2 * q * cos (2 * π * x)) := by
  have q0 : 0 < q := hq ▸ exp_pos _
  have q1 : q < 1 := by rw [hq, exp_lt_one_iff, neg_div, neg_lt_zero]; /-> ⊢ 0 < π ^ 2 / A -/ positivity
  have ha : 0 < π / A := by positivity
  have P := Complex.tsum_exp_neg_quadratic (a := (π / A : ℝ)) (by rwa [Complex.ofReal_re]) (-Complex.I * x)
  --> P : ∑' (n : ℤ), Complex.exp (-↑π * ↑(π / A) * ↑n ^ 2 + 2 * ↑π * (-Complex.I * ↑x) * ↑n) = 1 / ↑(π / A) ^ (1 / 2) * ∑' (n : ℤ), Complex.exp (-↑π / ↑(π / A) * (↑n + Complex.I * (-Complex.I * ↑x)) ^ 2)
  have e1 (n : ℤ) : Complex.exp (-π / (π / A : ℝ) * (n + Complex.I * (-Complex.I * x)) ^ 2) = (exp (-A * (n + x) ^ 2) : ℝ) := by
    have : (π : ℂ) ≠ 0 := by simp
    push_cast; congr 1; simp [← mul_assoc]; /-> ⊢ -↑π / (↑π / ↑A) * (↑n + ↑x) ^ 2 = -(↑A * (↑n + ↑x) ^ 2) -/ field_simp
  have e2 (n : ℤ) : Complex.exp (-π * (π / A : ℝ) * n ^ 2 + 2 * π * (-Complex.I * x) * n) =
      (q ^ (n.natAbs ^ 2) : ℝ) * Complex.exp ((-(2 * π * x * n) : ℝ) * Complex.I) := by
    rw [hq, ← exp_nat_mul, Nat.cast_pow, Nat.cast_natAbs, Int.cast_abs, sq_abs]; push_cast; rw [← Complex.exp_add]; congr 1; /-> ⊢ -↑π * (↑π / ↑A) * ↑n ^ 2 + 2 * ↑π * (-Complex.I * ↑x) * ↑n = ↑n ^ 2 * (-↑π ^ 2 / ↑A) + -(2 * ↑π * ↑x * ↑n) * Complex.I -/ ring
  have e3 : ((π / A : ℝ) : ℂ) ^ (1 / 2 : ℂ) = (√(π / A) : ℝ) := by rw [sqrt_eq_rpow, Complex.ofReal_cpow ha.le]; /-> ⊢ ↑(π / A) ^ (1 / 2) = ↑(π / A) ^ ↑(1 / 2) -/ simp
  simp only [e1, e2, e3, ← Complex.ofReal_tsum] at P
  --> P : ∑' (n : ℤ), ↑(q ^ n.natAbs ^ 2) * Complex.exp (↑(-(2 * π * x * ↑n)) * Complex.I) = 1 / ↑√(π / A) * ↑(∑' (a : ℤ), rexp (-A * (↑a + x) ^ 2))
  have sg := summable_geometric_of_lt_one q0.le q1
  --> sg : Summable fun n => q ^ n
  have sn : Summable fun n : ℕ => q ^ (n ^ 2) :=
    sg.of_nonneg_of_le (fun _ => by positivity) fun n => pow_le_pow_of_le_one q0.le q1.le (by nlinarith)
  have sz : Summable fun n : ℤ => (q ^ (n.natAbs ^ 2) : ℝ) * Complex.exp ((-(2 * π * x * n) : ℝ) * Complex.I) := by
    refine .of_norm ?_
    --> ⊢ Summable fun a => ‖↑(q ^ a.natAbs ^ 2) * Complex.exp (↑(-(2 * π * x * ↑a)) * Complex.I)‖
    simp only [norm_mul, Complex.norm_exp_ofReal_mul_I, mul_one, Complex.norm_real, norm_pow, norm_of_nonneg q0.le]
    --> ⊢ Summable fun a => q ^ a.natAbs ^ 2
    exact .of_nat_of_neg (by simpa) (by simpa)
  have h1 := Complex.hasSum_re sz.hasSum
  --> h1 : HasSum (fun x_1 => (↑(q ^ x_1.natAbs ^ 2) * Complex.exp (↑(-(2 * π * x * ↑x_1)) * Complex.I)).re) (∑' (b : ℤ), ↑(q ^ b.natAbs ^ 2) * Complex.exp (↑(-(2 * π * x * ↑b)) * Complex.I)).re
  rw [P, one_div, ← Complex.ofReal_inv] at h1
  --> h1 : HasSum … (↑(√(π / A))⁻¹ * ↑(∑' (a : ℤ), rexp (-A * (↑a + x) ^ 2))).re
  simp only [Complex.re_ofReal_mul, Complex.exp_ofReal_mul_I_re, Complex.ofReal_re] at h1
  --> h1 : HasSum (fun x_1 => q ^ x_1.natAbs ^ 2 * cos (-(2 * π * x * ↑x_1))) ((√(π / A))⁻¹ * ∑' (a : ℤ), rexp (-A * (↑a + x) ^ 2))
  have h2 := hasSum_le (g := fun n : ℕ => 2 * q ^ 4 * q ^ n) ?_ ((hasSum_nat_add_iff' 2).2 h1.nat_add_neg)
    ((hasSum_geometric_of_lt_one q0.le q1).mul_left _)
  --> h2 : (√(π / A))⁻¹ * ∑' (a : ℤ), rexp (-A * (↑a + x) ^ 2) + q ^ Int.natAbs 0 ^ 2 * cos (-(2 * π * x * ↑0)) - ∑ i ∈ range 2, (q ^ (↑i).natAbs ^ 2 * cos (-(2 * π * x * ↑↑i)) + q ^ (-↑i).natAbs ^ 2 * cos (-(2 * π * x * ↑(-↑i)))) ≤ 2 * q ^ 4 * (1 - q)⁻¹
  · have sr : Summable fun n : ℤ => exp (-A * (n + x) ^ 2) := by
      have k (x : ℝ) : Summable fun n : ℕ => exp (-A * (n + x) ^ 2) := by
        refine ((summable_geometric_of_lt_one (exp_pos (-A)).le (by simpa)).mul_left (exp (A * (1 - x)))).of_nonneg_of_le
          (fun _ => (exp_pos _).le) fun n => ?_
        --> n : ℕ  ⊢ rexp (-A * (↑n + x) ^ 2) ≤ rexp (A * (1 - x)) * rexp (-A) ^ n
        rw [← exp_nat_mul, ← exp_add, exp_le_exp]; /-> ⊢ -A * (↑n + x) ^ 2 ≤ A * (1 - x) + ↑n * -A -/ nlinarith [mul_nonneg hA.le (sq_nonneg (n + x - 1 / 2))]
      exact .of_nat_of_neg (k x) ((k (-x)).congr fun n => by push_cast; congr 1; /-> n : ℕ  ⊢ -A * (↑n + -x) ^ 2 = -A * (-↑n + x) ^ 2 -/ ring)
    have h3 := sr.sum_le_tsum ((range M).map Nat.castEmbedding) fun _ _ => (exp_pos _).le
    --> h3 : ∑ i ∈ map Nat.castEmbedding (range M), rexp (-A * (↑i + x) ^ 2) ≤ ∑' (i : ℤ), rexp (-A * (↑i + x) ^ 2)
    rw [sum_map] at h3
    --> h3 : ∑ x_1 ∈ range M, rexp (-A * (↑(Nat.castEmbedding x_1) + x) ^ 2) ≤ ∑' (i : ℤ), rexp (-A * (↑i + x) ^ 2)
    refine le_trans h3 ?_
    --> ⊢ ∑' (i : ℤ), rexp (-A * (↑i + x) ^ 2) ≤ √(π / A) * (1 + 2 * q ^ 4 / (1 - q) + 2 * q * cos (2 * π * x))
    generalize ∑' n : ℤ, exp (-A * (n + x) ^ 2) = S at *
    --> S : ℝ
    --> P : ∑' (n : ℤ), ↑(q ^ n.natAbs ^ 2) * Complex.exp (↑(-(2 * π * x * ↑n)) * Complex.I) = 1 / ↑√(π / A) * ↑S
    --> h1 : HasSum (fun x_1 => q ^ x_1.natAbs ^ 2 * cos (-(2 * π * x * ↑x_1))) ((√(π / A))⁻¹ * S)
    --> h2 : (√(π / A))⁻¹ * S + … - … ≤ 2 * q ^ 4 * (1 - q)⁻¹
    --> h3 : ∑ x_1 ∈ range M, rexp (-A * (↑(Nat.castEmbedding x_1) + x) ^ 2) ≤ S
    --> ⊢ S ≤ √(π / A) * (1 + 2 * q ^ 4 / (1 - q) + 2 * q * cos (2 * π * x))
    rw [← inv_mul_le_iff₀ (sqrt_pos.2 ha)]
    --> ⊢ (√(π / A))⁻¹ * S ≤ 1 + 2 * q ^ 4 / (1 - q) + 2 * q * cos (2 * π * x)
    generalize (√(π / A))⁻¹ = r at *
    --> r : ℝ;  h1 : HasSum (fun x_1 => q ^ x_1.natAbs ^ 2 * cos (-(2 * π * x * ↑x_1))) (r * S)
    --> h2 : r * S + … - … ≤ 2 * q ^ 4 * (1 - q)⁻¹
    --> ⊢ r * S ≤ 1 + 2 * q ^ 4 / (1 - q) + 2 * q * cos (2 * π * x)
    simp [sum_range_succ] at h2
    --> h2 : r * S + 1 ≤ 2 * q ^ 4 * (1 - q)⁻¹ + (1 + 1 + (q * cos (2 * π * x) + q * cos (2 * π * x)))
    rw [div_eq_mul_inv]; /-> ⊢ r * S ≤ 1 + 2 * q ^ 4 * (1 - q)⁻¹ + 2 * q * cos (2 * π * x) -/ linarith
  --> ⊢ ∀ (i : ℕ), q ^ (↑(i + 2)).natAbs ^ 2 * cos (-(2 * π * x * ↑↑(i + 2))) + q ^ (-↑(i + 2)).natAbs ^ 2 * cos (-(2 * π * x * ↑(-↑(i + 2)))) ≤ 2 * q ^ 4 * q ^ i
  · intro n
    --> n : ℕ
    --> ⊢ q ^ (↑(n + 2)).natAbs ^ 2 * cos (-(2 * π * x * ↑↑(n + 2))) + q ^ (-↑(n + 2)).natAbs ^ 2 * cos (-(2 * π * x * ↑(-↑(n + 2)))) ≤ 2 * q ^ 4 * q ^ n
    simp only [Int.natAbs_neg, Int.natAbs_natCast]
    --> ⊢ q ^ (n + 2) ^ 2 * cos (-(2 * π * x * ↑↑(n + 2))) + q ^ (n + 2) ^ 2 * cos (-(2 * π * x * ↑(-↑(n + 2)))) ≤ 2 * q ^ 4 * q ^ n
    have : q ^ ((n + 2) ^ 2) ≤ q ^ 4 * q ^ n := by rw [← pow_add]; /-> ⊢ q ^ (n + 2) ^ 2 ≤ q ^ (4 + n) -/ exact pow_le_pow_of_le_one q0.le q1.le (by nlinarith)
    have b (y) : q ^ ((n + 2) ^ 2) * cos y ≤ q ^ 4 * q ^ n := (mul_le_of_le_one_right (by positivity) (cos_le_one _)).trans this
    exact (add_le_add (b _) (b _)).trans_eq (by ring)

def theta (A : ℝ) : ℝ :=
  let q := exp (-π ^ 2 / A); let e := 1 + 2 * q ^ 4 / (1 - q)
  2 * √(π / A) ^ 3 * (e ^ 3 + 12 * e * q ^ 2)
def lat (a : ℝ) (key d : ℕ) : ℝ := a * ((key / (2 * 1024 ^ d) % 1024 : ℕ) + (key % 2 : ℕ) / 2 - 512)

set_option maxRecDepth 10000 in
lemma theta3 {α a : ℝ} (hα : 0 < α) (ha : 0 < a) (S : Finset ℕ) (key : ℕ → ℕ)
    (hk : ∀ i ∈ S, ∀ j ∈ S, key i % 2147483648 = key j % 2147483648 → i = j) (x : Space) :
    ∑ i ∈ S, gs α (pt (lat a (key i))) x ≤ theta (α * a ^ 2) := by
  have hA : 0 < α * a ^ 2 := by positivity
  let f (d : Fin 3) (p n : ℕ) := exp (-(α * a ^ 2) * (n + (p / 2 + (-512 - x d / a))) ^ 2)
  let F (v : ℕ × ℕ × ℕ × ℕ) := f 0 v.1 v.2.1 * (f 1 v.1 v.2.2.1 * f 2 v.1 v.2.2.2)
  let E (i : ℕ) := (key i % 2, key i / 2 % 1024, key i / 2048 % 1024, key i / 2097152 % 1024)
  have e1 (i) : gs α (pt (lat a (key i))) x = F (E i) := by
    simp only [gs, F, f, E, ← exp_add, dsq]; congr 1
    --> ⊢ -α * ((x.ofLp 0 - (pt (lat a (key i))).ofLp 0) ^ 2 + (x.ofLp 1 - (pt (lat a (key i))).ofLp 1) ^ 2 + (x.ofLp 2 - (pt (lat a (key i))).ofLp 2) ^ 2) = -(α * a ^ 2) * (↑(key i / 2 % 1024) + (↑(key i % 2) / 2 + (-512 - x.ofLp 0 / a))) ^ 2 + (-(α * a ^ 2) * (↑(key i / 2048 % 1024) + (↑(key i % 2) / 2 + (-512 - x.ofLp 1 / a))) ^ 2 + -(α * a ^ 2) * (↑(key i / 2097152 % 1024) + (↑(key i % 2) / 2 + (-512 - x.ofLp 2 / a))) ^ 2)
    simp [pt, lat]; field_simp; ring
  obtain ⟨M, hM⟩ : ∃ M : ℕ, 1024 ≤ M := ⟨_, le_rfl⟩
  have e2 : ∑ i ∈ S, F (E i) ≤ ∑ v ∈ range 2 ×ˢ range M ×ˢ range M ×ˢ range M, F v := by
    rw [← sum_image (g := E) (f := F) fun i hi j hj h => hk i hi j hj (by simp only [E, Prod.mk.injEq] at h; /-> i : ℕ;  hi : i ∈ ↑S;  j : ℕ;  hj : j ∈ ↑S;  h : key i % 2 = key j % 2 ∧ key i / 2 % 1024 = key j / 2 % 1024 ∧ key i / 2048 % 1024 = key j / 2048 % 1024 ∧ key i / 2097152 % 1024 = key j / 2097152 % 1024  ⊢ key i % 2147483648 = key j % 2147483648 -/ omega)]
    --> ⊢ ∑ x ∈ image E S, F x ≤ ∑ v ∈ range 2 ×ˢ range M ×ˢ range M ×ˢ range M, F v
    refine sum_le_sum_of_subset_of_nonneg ?_ fun _ _ _ => by positivity
    --> ⊢ image E S ⊆ range 2 ×ˢ range M ×ˢ range M ×ˢ range M
    rw [image_subset_iff]; intro i _; simp only [E, mem_product, mem_range]; /-> i : ℕ;  a✝ : i ∈ S  ⊢ key i % 2 < 2 ∧ key i / 2 % 1024 < M ∧ key i / 2048 % 1024 < M ∧ key i / 2097152 % 1024 < M -/ omega
  simp only [e1]; refine e2.trans ?_
  --> ⊢ ∑ v ∈ range 2 ×ˢ range M ×ˢ range M ×ˢ range M, F v ≤ theta (α * a ^ 2)
  simp only [sum_product, F, ← mul_sum, ← sum_mul]
  --> ⊢ ∑ x ∈ range 2, (∑ i ∈ range M, f 0 x i) * ((∑ i ∈ range M, f 1 x i) * ∑ i ∈ range M, f 2 x i) ≤ theta (α * a ^ 2)
  unfold theta; extract_lets q e
  --> q e : ℝ  ⊢ … ≤ 2 * √(π / (α * a ^ 2)) ^ 3 * (e ^ 3 + 12 * e * q ^ 2)
  have q1 : q < 1 := by simp only [q]; rw [exp_lt_one_iff, neg_div, neg_lt_zero]; /-> ⊢ 0 < π ^ 2 / (α * a ^ 2) -/ positivity
  have e0 : 0 ≤ e := by have := sub_pos.2 q1; /-> this : 0 < 1 - q -/ positivity
  have b (d p) : ∑ n ∈ range M, f d p n ≤ √(π / (α * a ^ 2)) * (e + 2 * q * cos (2 * π * (p / 2 + (-512 - x d / a)))) := theta1 hA _ M rfl
  have b0 (d p) : 0 ≤ ∑ n ∈ range M, f d p n := by positivity
  refine (sum_le_sum fun p _ => mul_le_mul (b 0 p) (mul_le_mul (b 1 p) (b 2 p) (b0 _ _) ((b0 _ _).trans (b _ _)))
    (mul_nonneg (b0 _ _) (b0 _ _)) ((b0 _ _).trans (b _ _))).trans ?_
  --> ⊢ ∑ i ∈ range 2, √(π / (α * a ^ 2)) * (e + 2 * q * cos (2 * π * (↑i / 2 + (-512 - x.ofLp 0 / a)))) * (√(π / (α * a ^ 2)) * (e + 2 * q * cos (2 * π * (↑i / 2 + (-512 - x.ofLp 1 / a)))) * (√(π / (α * a ^ 2)) * (e + 2 * q * cos (2 * π * (↑i / 2 + (-512 - x.ofLp 2 / a)))))) ≤ …
  have c (y : ℝ) : cos (2 * π * (1 / 2 + y)) = -cos (2 * π * y) := by rw [← cos_add_pi]; congr 1; /-> ⊢ 2 * π * (1 / 2 + y) = 2 * π * y + π -/ ring
  simp only [sum_range_succ, sum_range_zero, Nat.cast_zero, Nat.cast_one, zero_div, zero_add, c]
  have cc (u v : ℝ) : 0 ≤ √(π / (α * a ^ 2)) ^ 3 * e * q ^ 2 * (1 - cos u * cos v) :=
    mul_nonneg (by positivity) (by nlinarith [cos_sq_le_one u, cos_sq_le_one v, sq_nonneg (cos u - cos v)])
  generalize 2 * π * (-512 - x 0 / a) = u; generalize 2 * π * (-512 - x 1 / a) = v; generalize 2 * π * (-512 - x 2 / a) = w
  --> u v w : ℝ
  --> ⊢ √(π / (α * a ^ 2)) * (e + 2 * q * cos u) * (√(π / (α * a ^ 2)) * (e + 2 * q * cos v) * (√(π / (α * a ^ 2)) * (e + 2 * q * cos w))) + √(π / (α * a ^ 2)) * (e + 2 * q * -cos u) * (√(π / (α * a ^ 2)) * (e + 2 * q * -cos v) * (√(π / (α * a ^ 2)) * (e + 2 * q * -cos w))) ≤ …
  linear_combination 8 * (cc u v + cc u w + cc v w)
end Sol
end

/-! ## From one electron to 42 -/
noncomputable section
namespace Sol
open MeasureTheory Real Finset
open BoundedContinuousFunction Function

lemma ex_wt : ∃ w : Space → ℝ, HasTemperateGrowth w ∧ (∀ x, 0 < w x) ∧ ∫ x, (w x ^ 2)⁻¹ = 1 := by
  have hi : Integrable fun x : Space => ((1 + ‖x‖ ^ 2) ^ 2)⁻¹ := by
    refine (integrable_rpow_neg_one_add_norm_sq (E := Space) (μ := volume) (r := 4) (by simp; norm_num)).congr (.of_forall fun x => ?_)
    --> x : Space  ⊢ (fun x => (1 + ‖x‖ ^ 2) ^ (-4 / 2)) x = (fun x => ((1 + ‖x‖ ^ 2) ^ 2)⁻¹) x
    simp only; /-> ⊢ (1 + ‖x‖ ^ 2) ^ (-4 / 2) = ((1 + ‖x‖ ^ 2) ^ 2)⁻¹ -/ rw [show (-4 / 2 : ℝ) = -2 by norm_num, rpow_neg (by positivity), rpow_two]
  have hc : 0 < ∫ x : Space, ((1 + ‖x‖ ^ 2) ^ 2)⁻¹ :=
    integral_pos_of_integrable_nonneg_nonzero (x := 0) (Continuous.inv₀ (by fun_prop) fun x => by positivity) hi (fun x => by positivity) (by simp)
  refine ⟨fun x => √(∫ x : Space, ((1 + ‖x‖ ^ 2) ^ 2)⁻¹) * (1 + ‖x‖ ^ 2), by fun_prop, fun x => by positivity, ?_⟩
  --> ⊢ ∫ (x : Space), ((fun x => √(∫ (x : Space), ((1 + ‖x‖ ^ 2) ^ 2)⁻¹) * (1 + ‖x‖ ^ 2)) x ^ 2)⁻¹ = 1
  simp only [mul_pow, sq_sqrt hc.le, mul_inv, integral_const_mul, inv_mul_cancel₀ hc.ne']

def wt : Space → ℝ := ex_wt.choose
lemma wt_temp : HasTemperateGrowth wt := ex_wt.choose_spec.1
lemma wt_pos (x) : 0 < wt x := ex_wt.choose_spec.2.1 x
lemma wt_int : ∫ x, (wt x ^ 2)⁻¹ = 1 := ex_wt.choose_spec.2.2
@[fun_prop] lemma wt_cont : Continuous wt := wt_temp.1.continuous
def nu : Measure Space := volume.withDensity fun x => ENNReal.ofReal (wt x ^ 2)⁻¹
instance : IsProbabilityMeasure nu := prob_dens _ (fun _ => by positivity) wt_int
lemma nu_int (F : Space → ℝ) : ∫ x, F x ∂nu = ∫ x, (wt x ^ 2)⁻¹ * F x := one_dens _ (by fun_prop) (fun _ => by positivity) F
lemma nu_Ex {N : ℕ} (F : (Fin N → Space) →ᵇ ℝ) (H : (Fin N → Space) → ℝ) (h : ∀ x, F x = (∏ i, wt (x i)) ^ 2 * H x) : Ex nu F = ∫ x, H x := by
  rw [Ex_def]
  --> ⊢ (∫ (x : Fin N → Space), F x ∂Measure.pi fun x => nu) = ∫ (x : Fin N → Space), H x
  refine (pi_dens (fun x => (wt x ^ 2)⁻¹) (by fun_prop) (fun _ => by positivity) (integrable_of_integral_eq_one wt_int) F).trans ?_
  --> ⊢ ∫ (x : Fin N → Space), (∏ i, (wt (x i) ^ 2)⁻¹) * F x = ∫ (x : Fin N → Space), H x
  congr 1; ext x
  --> x : Fin N → Space  ⊢ (∏ i, (wt (x i) ^ 2)⁻¹) * F x = H x
  rw [h, prod_inv_distrib, prod_pow, inv_mul_cancel_left₀ (pow_pos (prod_pos fun i _ => wt_pos _) 2).ne']
def tb : Sw →ₗ[ℝ] (Space →ᵇ ℝ) := ((SchwartzMap.toBoundedContinuousFunctionCLM ℝ Space ℝ).comp (SchwartzMap.smulLeftCLM ℝ wt)).toLinearMap
lemma tb_ap (f : Sw) (x) : tb f x = wt x * f x := SchwartzMap.smulLeftCLM_apply_apply wt_temp f x
lemma tb_ip (f g : Sw) : In nu (tb f * tb g) = ip f g := by
  rw [In_def, nu_int, ip_def]; congr 1; ext x; have := wt_pos x; simp [tb_ap]; /-> x : Space;  this : 0 < wt x  ⊢ (wt x ^ 2)⁻¹ * (wt x * f x * (wt x * g x)) = f x * g x -/ field_simp

lemma cs_mul' {X : Type} [TopologicalSpace X] {f g : X → ℝ} (h : HasCompactSupport g) : HasCompactSupport fun x => f x * g x := h.mul_left
abbrev Cf := Fin 42 → Space
structure WF where
  ψ : Cf → ℝ
  sm : ContDiff ℝ (⊤ : ℕ∞) ψ
  cs : HasCompactSupport ψ
  pa : Pauli 21 ψ
  nm : ∫ x, ψ x ^ 2 = 1

def bc (F : Cf → ℝ) (h : Continuous F) (k : HasCompactSupport F) : Cf →ᵇ ℝ := ofCompactSupport F h k
lemma bc_ap (F h k x) : bc F h k x = F x := rfl
def oth (i : Fin 42) (x : Cf) : ℝ := ∏ j ∈ univ.erase i, wt (x j)
lemma prod_upd (i : Fin 42) (x : Cf) (y) : ∏ j, wt (update x i y j) = oth i x * wt y := by
  rw [← prod_erase_mul univ _ (mem_univ i), update_self, oth]
  --> ⊢ (∏ x_1 ∈ univ.erase i, wt (update x i y x_1)) * wt y = (∏ j ∈ univ.erase i, wt (x j)) * wt y
  exact congrArg (· * _) (prod_congr rfl fun j hj => by rw [update_of_ne (ne_of_mem_erase hj)])

namespace WF
variable (W : WF)
@[fun_prop] lemma ct : Continuous W.ψ := W.sm.continuous
def Ψ : Cf →ᵇ ℝ := bc (fun x => (∏ i, wt (x i)) * W.ψ x) (by fun_prop) (cs_mul' W.cs)
def γ : Sw →ₗ[ℝ] Sw →ₗ[ℝ] ℝ := (gam nu W.Ψ).compl₁₂ tb tb
lemma γ_def (u v) : gam nu W.Ψ (tb u) (tb v) = W.γ u v := by rw [γ, LinearMap.compl₁₂_apply]
lemma γ_comm (u v) : W.γ u v = W.γ v u := by rw [← γ_def, gam_comm, γ_def]
lemma one : Ex nu (W.Ψ * W.Ψ) = 1 := by rw [← W.nm]; /-> ⊢ (Ex nu) (W.Ψ * W.Ψ) = ∫ (x : Cf), W.ψ x ^ 2 -/ exact nu_Ex _ _ fun x => by simp [Ψ, bc_ap]; /-> x : Fin 42 → Space  ⊢ (∏ i, wt (x i)) * W.ψ x * ((∏ i, wt (x i)) * W.ψ x) = (∏ i, wt (x i)) ^ 2 * W.ψ x ^ 2 -/ ring
lemma anti : Anti W.Ψ fun i => if i.val < 21 then 1 else -1 := by
  refine ⟨fun i => by dsimp only; split_ifs <;> simp, fun i j h => ?_⟩
  --> i j : Fin 42;  h : i ≠ j
  --> ⊢ (fun i => if ↑i < 21 then 1 else -1) i * (fun i => if ↑i < 21 then 1 else -1) j = -1 ∨ (fun i => if ↑i < 21 then 1 else -1) i * (fun i => if ↑i < 21 then 1 else -1) j = 1 ∧ ∀ (x : Fin 42 → Space), W.Ψ (x ∘ ⇑(Equiv.swap i j)) = -W.Ψ x
  by_cases e : i.val < 21 ↔ j.val < 21
  --> e : ↑i < 21 ↔ ↑j < 21
  · refine .inr ⟨by dsimp only; split_ifs <;> simp_all, fun x => ?_⟩
    --> x : Fin 42 → Space
    simp only [Ψ, bc_ap, W.pa i j h e, Function.comp_apply, Equiv.prod_comp (Equiv.swap i j) fun k => wt (x k), mul_neg]
  --> e : ¬(↑i < 21 ↔ ↑j < 21)
  · left; dsimp only; /-> ⊢ ((if ↑i < 21 then 1 else -1) * if ↑j < 21 then 1 else -1) = -1 -/ split_ifs <;> first | tauto | simp
lemma γ_le (u) : W.γ u u ≤ 2 * ip u u := by rw [← tb_ip, ← γ_def]; /-> ⊢ ((gam nu W.Ψ) (tb u)) (tb u) ≤ 2 * (In nu) (tb u * tb u) -/ exact gam_le nu _ W.anti W.one _
lemma cs2 : HasCompactSupport fun x => W.ψ x ^ 2 := W.cs.comp_left (g := (· ^ 2)) (by simp)
lemma hasMean {F : Cf → ℝ} (h : Continuous F) : HasInt volume (fun x => F x * W.ψ x ^ 2) (mean F W.ψ) :=
  ⟨Continuous.integrable_of_hasCompactSupport (by fun_prop) (cs_mul' W.cs2), rfl⟩

lemma mono {s : ℝ} (hs : 0 < s) (z : Space) (r : ℕ) (e : ℕ → Sw) (M : ℕ → ℕ → ℝ)
    (hM : ∀ m < r, ∀ n < r, HasInt volume (fun x => e m x * e n x / gs s z x) (M m n)) (h1 : ∀ m < r, ∑ n ∈ range r, |M m n| ≤ 1) :
    ∑ m ∈ range r, ∑ n ∈ range r, Gam nu W.Ψ 1 (tb (e m)) (tb (e m)) (tb (e n)) (tb (e n)) ≤
      mean (fun x => ∑ i, ∑ j ∈ univ.erase i, gs s z (x i) * gs s z (x j)) W.ψ := by
  have ga (x) : (G s z).toBoundedContinuousFunction x = gs s z x := G_apply hs z x
  refine (Gam_mono nu W.Ψ r (fun m => tb (e m)) (G s z).toBoundedContinuousFunction (fun x => ga x ▸ (gs_pos ..).le) fun f => ?_).trans_eq ?_
  --> f : Space →ᵇ ℝ
  --> ⊢ ∑ m ∈ range r, (In nu) (tb (e m) * f) ^ 2 ≤ (In nu) (SchwartzMap.toBoundedContinuousFunction (G s z) * (f * f))
  · let c (m) := In nu (tb (e m) * f)
    have I := HasInt.sum (range r) fun m hm => HasInt.sum (range r) fun n hn => (hM m (mem_range.1 hm) n (mem_range.1 hn)).cmul (c m * c n)
    --> I : HasInt volume (fun x => ∑ i ∈ range r, ∑ i_1 ∈ range r, c i * c i_1 * ((e i) x * (e i_1) x / gs s z x)) (∑ i ∈ range r, ∑ i_1 ∈ range r, c i * c i_1 * M i i_1)
    have J (F : Space →ᵇ ℝ) : HasInt volume (fun x => (wt x ^ 2)⁻¹ * F x) (In nu F) :=
      ⟨(integrable_of_integral_eq_one wt_int).mul_bdd F.continuous.aestronglyMeasurable (.of_forall F.norm_coe_le_norm), (nu_int F).symm⟩
    have a := ((HasInt.sum (range r) fun m _ => (J (tb (e m) * f)).cmul (c m)).cmul 2).le ((J ((G s z).toBoundedContinuousFunction * (f * f))).add I) fun x => by
      --> x : Space
      --> ⊢ 2 * ∑ i ∈ range r, c i * ((wt x ^ 2)⁻¹ * (tb (e i) * f) x) ≤ (wt x ^ 2)⁻¹ * … x + ∑ i ∈ range r, ∑ i_1 ∈ range r, c i * c i_1 * ((e i) x * (e i_1) x / gs s z x)
      have w := wt_pos x
      --> w : 0 < wt x
      convert amgm (gs_pos s z x) (f x / wt x) (∑ m ∈ range r, c m * e m x) using 1
      --> ⊢ 2 * ∑ i ∈ range r, c i * ((wt x ^ 2)⁻¹ * (tb (e i) * f) x) = 2 * (f x / wt x) * ∑ m ∈ range r, c m * (e m) x
      · simp only [mul_sum]; /-> ⊢ ∑ i ∈ range r, 2 * (c i * ((wt x ^ 2)⁻¹ * (tb (e i) * f) x)) = ∑ i ∈ range r, 2 * (f x / wt x) * (c i * (e i) x) -/ exact sum_congr rfl fun m _ => by simp [tb_ap]; /-> m : ℕ;  x✝ : m ∈ range r  ⊢ 2 * (c m * ((wt x ^ 2)⁻¹ * (wt x * (e m) x * f x))) = 2 * (f x / wt x) * (c m * (e m) x) -/ field_simp
      --> ⊢ … = gs s z x * (f x / wt x) ^ 2 + 1 / gs s z x * (∑ m ∈ range r, c m * (e m) x) ^ 2
      · congr 1
        --> ⊢ (wt x ^ 2)⁻¹ * (SchwartzMap.toBoundedContinuousFunction (G s z) * (f * f)) x = gs s z x * (f x / wt x) ^ 2
        · simp only [BoundedContinuousFunction.mul_apply, ga]; /-> ⊢ (wt x ^ 2)⁻¹ * (gs s z x * (f x * f x)) = gs s z x * (f x / wt x) ^ 2 -/ ring
        --> ⊢ ∑ i ∈ range r, ∑ i_1 ∈ range r, c i * c i_1 * ((e i) x * (e i_1) x / gs s z x) = 1 / gs s z x * (∑ m ∈ range r, c m * (e m) x) ^ 2
        · rw [sq, sum_mul_sum]; simp only [mul_sum]; /-> ⊢ … = ∑ x_1 ∈ range r, ∑ i ∈ range r, 1 / gs s z x * (c x_1 * (e x_1) x * (c i * (e i) x)) -/ exact sum_congr rfl fun m _ => sum_congr rfl fun n _ => by ring
    --> a : 2 * ∑ i ∈ range r, c i * (In nu) (tb (e i) * f) ≤ (In nu) (SchwartzMap.toBoundedContinuousFunction (G s z) * (f * f)) + ∑ i ∈ range r, ∑ i_1 ∈ range r, c i * c i_1 * M i i_1
    have b : ∑ m ∈ range r, ∑ n ∈ range r, c m ^ 2 * |M m n| ≤ ∑ m ∈ range r, c m ^ 2 :=
      sum_le_sum fun m hm => by rw [← mul_sum]; /-> m : ℕ;  hm : m ∈ range r  ⊢ c m ^ 2 * ∑ i ∈ range r, |M m i| ≤ c m ^ 2 -/ exact mul_le_of_le_one_right (sq_nonneg _) (h1 m (mem_range.1 hm))
    have d : 2 * ∑ m ∈ range r, ∑ n ∈ range r, c m * c n * M m n ≤ ∑ m ∈ range r, ∑ n ∈ range r, (c m ^ 2 * |M m n| + c n ^ 2 * |M n m|) := by
      simp only [mul_sum]; refine sum_le_sum fun m hm => sum_le_sum fun n hn => ?_
      --> m : ℕ;  hm : m ∈ range r;  n : ℕ;  hn : n ∈ range r
      --> ⊢ 2 * (c m * c n * M m n) ≤ c m ^ 2 * |M m n| + c n ^ 2 * |M n m|
      rw [mem_range] at hm hn
      --> hm : m < r;  hn : n < r
      have : M n m = M m n := by rw [← (hM m hm n hn).2, ← (hM n hn m hm).2]; /-> ⊢ ∫ (x : Space), (fun x => (e n) x * (e m) x / gs s z x) x = ∫ (x : Space), (fun x => (e m) x * (e n) x / gs s z x) x -/ simp only [mul_comm]
      rw [this]; rcases abs_cases (M m n) with ⟨h, k⟩ | ⟨h, k⟩ <;> rw [h]
      --> h : |M m n| = M m n;  k : 0 ≤ M m n  ⊢ 2 * (c m * c n * M m n) ≤ c m ^ 2 * M m n + c n ^ 2 * M m n
      · nlinarith [mul_nonneg k (sq_nonneg (c m - c n))]
      --> h : |M m n| = -M m n;  k : M m n < 0  ⊢ 2 * (c m * c n * M m n) ≤ c m ^ 2 * -M m n + c n ^ 2 * -M m n
      · nlinarith [mul_nonneg (neg_nonneg.2 k.le) (sq_nonneg (c m + c n))]
    simp only [sum_add_distrib] at d
    --> d : … ≤ ∑ x ∈ range r, ∑ x_1 ∈ range r, c x ^ 2 * |M x x_1| + ∑ x ∈ range r, ∑ x_1 ∈ range r, c x_1 ^ 2 * |M x_1 x|
    rw [sum_comm (f := fun m n => c n ^ 2 * |M n m|)] at d
    --> d : … ≤ … + ∑ y ∈ range r, ∑ x ∈ range r, c y ^ 2 * |M y x|
    simp only [c, ← sq] at a b d ⊢; linarith
  --> ⊢ ∑ i, ∑ j ∈ univ.erase i, (Ex nu) ((lf i) (SchwartzMap.toBoundedContinuousFunction (G s z)) * ((lf j) (SchwartzMap.toBoundedContinuousFunction (G s z)) * (W.Ψ * W.Ψ))) = …
  · simp only [← map_sum]; refine nu_Ex _ _ fun x => ?_
    --> x : Fin 42 → Space
    --> ⊢ (∑ x, ∑ x_1 ∈ univ.erase x, (lf x) … * ((lf x_1) … * (W.Ψ * W.Ψ))) x = (∏ i, wt (x i)) ^ 2 * (… x * W.ψ x ^ 2)
    simp only [BoundedContinuousFunction.sum_apply, BoundedContinuousFunction.mul_apply, lf_ap, ga, Ψ, bc_ap, sum_mul, mul_sum]
    --> ⊢ ∑ x_1, ∑ x_2 ∈ univ.erase x_1, gs s z (x x_1) * (gs s z (x x_2) * ((∏ i, wt (x i)) * W.ψ x * ((∏ i, wt (x i)) * W.ψ x))) = ∑ x_1, ∑ i ∈ univ.erase x_1, (∏ i, wt (x i)) ^ 2 * (gs s z (x x_1) * gs s z (x i) * W.ψ x ^ 2)
    exact sum_congr rfl fun m _ => sum_congr rfl fun n _ => by ring

def slice (i : Fin 42) (x : Cf) : Sw :=
  HasCompactSupport.toSchwartzMap (f := fun y => oth i x * W.ψ (update x i y))
    (W.cs.comp_isClosedEmbedding (isClosedEmbedding_update x i)).mul_left (contDiff_const.mul (W.sm.comp (contDiff_update _ x i)))
lemma slice_ap (i x y) : W.slice i x y = oth i x * W.ψ (update x i y) := rfl

def Lift (q : Sw → ℝ) (v : ℝ) : Prop := ∃ Φ : Fin 42 → Cf →ᵇ ℝ, (∀ i x, Φ i x = q (W.slice i x)) ∧ ∑ i, Ex nu (Φ i) = v
variable {W}
lemma Lift.add {q r v w} (a : W.Lift q v) (b : W.Lift r w) : W.Lift (fun f => q f + r f) (v + w) := by
  obtain ⟨F, a, rfl⟩ := a; obtain ⟨H, b, rfl⟩ := b
  --> F : Fin 42 → Cf →ᵇ ℝ;  a : ∀ (i : Fin 42) (x : Cf), (F i) x = q (W.slice i x);  H : Fin 42 → Cf →ᵇ ℝ
  --> b : ∀ (i : Fin 42) (x : Cf), (H i) x = r (W.slice i x)
  --> ⊢ W.Lift (fun f => q f + r f) (∑ i, (Ex nu) (F i) + ∑ i, (Ex nu) (H i))
  exact ⟨F + H, by simp [a, b], by simp [sum_add_distrib]⟩
lemma Lift.cmul {q v} (a : W.Lift q v) (c : ℝ) : W.Lift (fun f => c * q f) (c * v) := by
  obtain ⟨F, a, rfl⟩ := a
  --> F : Fin 42 → Cf →ᵇ ℝ;  a : ∀ (i : Fin 42) (x : Cf), (F i) x = q (W.slice i x)
  --> ⊢ W.Lift (fun f => c * q f) (c * ∑ i, (Ex nu) (F i))
  exact ⟨fun i => c • F i, by simp [a], by simp [mul_sum]⟩
lemma Lift.sum {ι : Type} (s : Finset ι) {q : ι → Sw → ℝ} {v : ι → ℝ} (a : ∀ j, W.Lift (q j) (v j)) :
    W.Lift (fun f => ∑ j ∈ s, q j f) (∑ j ∈ s, v j) := by
  classical
  induction s using Finset.induction with
  --> ⊢ W.Lift (fun f => ∑ j ∈ ∅, q j f) (∑ j ∈ ∅, v j)
  | empty => exact ⟨0, by simp, by simp⟩
  --> j : ι;  h : j ∉ s;  ih : W.Lift (fun f => ∑ j ∈ s, q j f) (∑ j ∈ s, v j)
  --> ⊢ W.Lift (fun f => ∑ j ∈ insert j s, q j f) (∑ j ∈ insert j s, v j)
  | insert j s h ih => simp only [sum_insert h]; /-> ⊢ W.Lift (fun f => q j f + ∑ j ∈ s, q j f) (v j + ∑ j ∈ s, v j) -/ exact (a j).add ih
lemma Lift.nonneg {q v} (a : W.Lift q v) (h : ∀ f, 0 ≤ q f) : 0 ≤ v := by
  obtain ⟨F, a, rfl⟩ := a
  --> F : Fin 42 → Cf →ᵇ ℝ;  a : ∀ (i : Fin 42) (x : Cf), (F i) x = q (W.slice i x)
  --> ⊢ 0 ≤ ∑ i, (Ex nu) (F i)
  exact sum_nonneg fun i _ => by rw [Ex_def]; /-> i : Fin 42;  x✝ : i ∈ univ  ⊢ 0 ≤ ∫ (x : Fin 42 → Space), (F i) x ∂Measure.pi fun x => nu -/ exact integral_nonneg fun x => by rw [a]; /-> x : Fin 42 → Space  ⊢ 0 x ≤ q (W.slice i x) -/ exact h _
variable (W)
lemma lift_γ (u v : Sw) : W.Lift (fun f => ip u f * ip v f) (W.γ u v) := by
  have (i x) (u : Sw) : A1 nu W.Ψ i (tb u) x = ip u (W.slice i x) := by
    rw [A1_def, Ei_ap, nu_int, ip_def]; congr 1; ext y; have := wt_pos y
    --> y : Space;  this : 0 < wt y
    --> ⊢ (wt y ^ 2)⁻¹ * ((lf i) (tb u) * W.Ψ) (update x i y) = u y * (W.slice i x) y
    simp [tb_ap, Ψ, bc_ap, slice_ap, prod_upd]; /-> ⊢ (wt y ^ 2)⁻¹ * (wt y * u y * (oth i x * wt y * W.ψ (update x i y))) = u y * (oth i x * W.ψ (update x i y)) -/ field_simp
  exact ⟨fun i => A1 nu W.Ψ i (tb u) * A1 nu W.Ψ i (tb v), by simp [this], by rw [← γ_def, gam_def]⟩
lemma lift_int (q : Sw → Space → ℝ) (H : Fin 42 → Cf → ℝ) (hc : ∀ i, Continuous (H i)) (hs : ∀ i, HasCompactSupport (H i))
    (e : ∀ i x y, q (W.slice i x) y = oth i x ^ 2 * H i (update x i y)) : W.Lift (fun f => ∫ y, q f y) (∫ x, ∑ i, H i x) := by
  have ex (i) : ∃ F : Cf →ᵇ ℝ, ∀ x, F x = (∏ j, wt (x j)) ^ 2 * H i x :=
    ⟨bc (fun x => (∏ j, wt (x j)) ^ 2 * H i x) (by fun_prop) (cs_mul' (hs i)), fun x => bc_ap _ _ _ x⟩
  choose F hF using ex
  --> F : Fin 42 → Cf →ᵇ ℝ;  hF : ∀ (i : Fin 42) (x : Cf), (F i) x = (∏ j, wt (x j)) ^ 2 * H i x
  refine ⟨fun i => Ei nu i (F i), fun i x => ?_, ?_⟩
  --> i : Fin 42;  x : Cf
  --> ⊢ ((fun i => (Ei nu i) (F i)) i) x = (fun f => ∫ (y : Space), q f y) (W.slice i x)
  · simp only [Ei_ap, nu_int, hF, prod_upd, e]; refine congrArg _ (funext fun y => ?_)
    --> y : Space
    --> ⊢ (wt y ^ 2)⁻¹ * ((oth i x * wt y) ^ 2 * H i (update x i y)) = oth i x ^ 2 * H i (update x i y)
    have := wt_pos y; generalize oth i x = o; generalize wt y = w at *; /-> o w : ℝ;  this : 0 < w  ⊢ (w ^ 2)⁻¹ * ((o * w) ^ 2 * H i (update x i y)) = o ^ 2 * H i (update x i y) -/ field_simp
  --> ⊢ ∑ i, (Ex nu) ((fun i => (Ei nu i) (F i)) i) = ∫ (x : Cf), ∑ i, H i x
  · rw [integral_finsetSum _ fun i _ => (hc i).integrable_of_hasCompactSupport (hs i)]
    --> ⊢ ∑ i, (Ex nu) ((fun i => (Ei nu i) (F i)) i) = ∑ i, ∫ (a : Cf), H i a ∂volume
    exact sum_congr rfl fun i _ => (Ex_Ei nu i (F i)).trans (nu_Ex (F i) (H i) (hF i))
lemma lift_pot {V : Space → ℝ} (h : Continuous V) : W.Lift (fun f => ∫ y, V y * f y ^ 2) (mean (fun x => ∑ i, V (x i)) W.ψ) := by
  simp only [mean, sum_mul]
  --> ⊢ W.Lift (fun f => ∫ (y : Space), V y * f y ^ 2) (∫ (x : Fin 42 → Space), ∑ i, V (x i) * W.ψ x ^ 2)
  exact W.lift_int (fun f y => V y * f y ^ 2) (fun i x => V (x i) * W.ψ x ^ 2) (by fun_prop) (fun i => (cs_mul' W.cs2))
    fun i x y => by simp [slice_ap]; /-> i : Fin 42;  x : Cf;  y : Space  ⊢ V y * (oth i x * W.ψ (update x i y)) ^ 2 = oth i x ^ 2 * (V y * W.ψ (update x i y) ^ 2) -/ ring
lemma lift_V (V : Sw) : W.Lift (fun f => ip (mul V f) f) (mean (fun x => ∑ i, V (x i)) W.ψ) := by
  simpa [ip_def, sq, mul_assoc] using W.lift_pot V.continuous
lemma lift_one : W.Lift (fun f => ip f f) 42 := by
  simpa [ip_def, ← sq, mean, integral_const_mul, W.nm] using W.lift_pot (V := fun _ => 1) continuous_const
def T : ℝ := ∫ x, kinetic (fun _ => 1) W.ψ x
lemma dc (v : Cf) : Continuous fun x => fderiv ℝ W.ψ x v ^ 2 := by
  have := W.sm.continuous_fderiv (by simp); /-> this : Continuous (fderiv ℝ W.ψ) -/ fun_prop
lemma ds (v : Cf) : HasCompactSupport fun x => fderiv ℝ W.ψ x v ^ 2 := (W.cs.fderiv_apply ℝ v).comp_left (g := (· ^ 2)) (by simp)
lemma di (v : Cf) : Integrable fun x => fderiv ℝ W.ψ x v ^ 2 := (W.dc v).integrable_of_hasCompactSupport (W.ds v)
lemma hasT : HasInt volume (kinetic (fun _ => 1) W.ψ) W.T :=
  ⟨integrable_finsetSum _ fun i _ => integrable_finsetSum _ fun k _ => (W.di _).div_const _, rfl⟩
lemma lift_T : W.Lift (fun f => kin f f) W.T := by
  have (k : Fin 3) := W.lift_int (fun f y => D k f y * D k f y) (fun i x => fderiv ℝ W.ψ x (Pi.single i (ek k)) ^ 2)
    (fun i => W.dc _) (fun i => W.ds _) fun i x y => by
      --> k : Fin 3;  i : Fin 42;  x : Cf;  y : Space
      --> ⊢ ((D k) (W.slice i x)) y * ((D k) (W.slice i x)) y = oth i x ^ 2 * (fderiv ℝ W.ψ (update x i y)) (Pi.single i (ek k)) ^ 2
      have h := ((W.sm.differentiable (by simp) _).hasFDerivAt.comp y (hasFDerivAt_update (𝕜 := ℝ) x (i := i) y)).const_mul (oth i x)
      --> h : HasFDerivAt (fun y => oth i x * (W.ψ ∘ update x i) y) (oth i x • fderiv ℝ W.ψ (update x i y) ∘SL ContinuousLinearMap.pi (Pi.single i (ContinuousLinearMap.id ℝ Space))) y
      have e : D k (W.slice i x) y = oth i x * fderiv ℝ W.ψ (update x i y) (Pi.single i (ek k)) := by
        refine (congrArg (fun L => L (ek k)) h.fderiv).trans ?_
        --> ⊢ (oth i x • fderiv ℝ W.ψ (update x i y) ∘SL ContinuousLinearMap.pi (Pi.single i (ContinuousLinearMap.id ℝ Space))) (ek k) = …
        refine congrArg (fun v => oth i x * fderiv ℝ W.ψ (update x i y) v) (funext fun j => ?_)
        --> j : Fin 42
        --> ⊢ ↑(ContinuousLinearMap.pi (Pi.single i (ContinuousLinearMap.id ℝ Space))) (ek k) j = Pi.single i (ek k) j
        by_cases e : j = i <;> simp [e]
      simp only [e]; /-> ⊢ oth i x * … * (oth i x * (fderiv ℝ W.ψ (update x i y)) (Pi.single i (ek k))) = oth i x ^ 2 * (fderiv ℝ W.ψ (update x i y)) (Pi.single i (ek k)) ^ 2 -/ ring
  --> this : ∀ (k : Fin 3), W.Lift (fun f => ∫ (y : Space), ((D k) f) y * ((D k) f) y) (∫ (x : Cf), ∑ i, (fderiv ℝ W.ψ x) (Pi.single i (ek k)) ^ 2)
  convert (Lift.sum univ this).cmul 2⁻¹ using 1
  --> ⊢ (fun f => (kin f) f) = fun f => 2⁻¹ * ∑ j, ∫ (y : Space), ((D j) f) y * ((D j) f) y
  · ext f; /-> f : Sw  ⊢ (kin f) f = 2⁻¹ * ∑ j, ∫ (y : Space), ((D j) f) y * ((D j) f) y -/ simp only [kin_def, ip_def]
  --> ⊢ W.T = 2⁻¹ * ∑ j, ∫ (x : Cf), ∑ i, (fderiv ℝ W.ψ x) (Pi.single i (ek j)) ^ 2
  · rw [← integral_finsetSum _ fun k _ => integrable_finsetSum _ fun i _ => W.di _, ← integral_const_mul, T]
    --> ⊢ ∫ (x : Fin 42 → Space), kinetic (fun x => 1) W.ψ x = ∫ (a : Cf), 2⁻¹ * ∑ i, ∑ i_1, (fderiv ℝ W.ψ a) (Pi.single i_1 (ek i)) ^ 2
    congr 1; ext x; rw [kinetic, sum_comm]; simp only [← sum_div, ek]; /-> x : Fin 42 → Space  ⊢ (∑ i, ∑ i_1, (fderiv ℝ W.ψ x) (Pi.single i_1 (EuclideanSpace.single i 1)) ^ 2) / (2 * 1) = 2⁻¹ * ∑ i, ∑ i_1, (fderiv ℝ W.ψ x) (Pi.single i_1 (EuclideanSpace.single i 1)) ^ 2 -/ ring

lemma _root_.Sol.ae_nuc (z : Space) : ∀ᵐ x : Cf, ∀ i, x i ≠ z := ae_all_iff.2 fun i => Measure.ae_eval_ne (fun _ : Fin 42 => (volume : Measure Space)) i z

lemma hardyN (z : Space) : ∃ v, HasInt volume (fun x => (∑ i, 1 / ‖x i - z‖ ^ 2) * W.ψ x ^ 2) v ∧ v ≤ 8 * W.T := by
  let F (n : ℕ) (x : Cf) := (∑ i, (‖x i - z‖ ^ 2 + 1 / (n + 1))⁻¹) * W.ψ x ^ 2
  have c (n : ℕ) : Continuous fun x : Space => (‖x - z‖ ^ 2 + 1 / (n + 1))⁻¹ := Continuous.inv₀ (by fun_prop) fun x => by positivity
  have i (n) : Integrable (F n) := (W.hasMean (continuous_finsetSum _ fun i _ => (c n).comp (continuous_apply i))).1
  have b (n) : ∫ x, F n x ≤ 8 * W.T := by
    have := ((W.lift_T.cmul 8).add ((W.lift_pot (c n)).cmul (-1))).nonneg fun f => by
      --> f : Sw  ⊢ 0 ≤ 8 * (kin f) f + -1 * ∫ (y : Space), (‖y - z‖ ^ 2 + 1 / (↑n + 1))⁻¹ * f y ^ 2
      linarith [hardy (δ := 1 / (n + 1)) (by positivity) z f]
    --> this : 0 ≤ 8 * W.T + -1 * mean (fun x => ∑ i, (‖x i - z‖ ^ 2 + 1 / (↑n + 1))⁻¹) W.ψ
    unfold mean at this; /-> this : 0 ≤ 8 * W.T + -1 * ∫ (x : Fin 42 → Space), (fun x => ∑ i, (‖x i - z‖ ^ 2 + 1 / (↑n + 1))⁻¹) x * W.ψ x ^ 2 -/ linarith
  have T0 : 0 ≤ 8 * W.T := by linarith [W.lift_T.nonneg kin_nonneg]
  have m : Measurable fun x : Cf => (∑ i, 1 / ‖x i - z‖ ^ 2) * W.ψ x ^ 2 := by have := W.ct.measurable; /-> this : Measurable W.ψ -/ fun_prop
  have p : 0 ≤ᵐ[volume] fun x : Cf => (∑ i, 1 / ‖x i - z‖ ^ 2) * W.ψ x ^ 2 := .of_forall fun x => by positivity
  have : ∫⁻ x, ENNReal.ofReal ((∑ i, 1 / ‖x i - z‖ ^ 2) * W.ψ x ^ 2) ≤ ENNReal.ofReal (8 * W.T) := by
    refine le_of_tendsto' (lintegral_tendsto_of_tendsto_of_monotone (f := fun n x => ENNReal.ofReal (F n x))
      (fun n => (i n).aemeasurable.ennreal_ofReal) (.of_forall fun x m n h => by simp only [F]; gcongr) ?_) fun n => ?_
    --> ⊢ ∀ᵐ (x : Cf), Filter.Tendsto (fun n => ENNReal.ofReal (F n x)) Filter.atTop (nhds (ENNReal.ofReal …))
    · filter_upwards [ae_nuc z] with x hx
      --> x : Cf;  hx : ∀ (i : Fin 42), x i ≠ z
      refine ENNReal.tendsto_ofReal ((tendsto_finsetSum _ fun i _ => ?_).mul_const _)
      --> i : Fin 42;  x✝ : i ∈ univ
      --> ⊢ Filter.Tendsto (fun n => (‖x i - z‖ ^ 2 + 1 / (↑n + 1))⁻¹) Filter.atTop (nhds (1 / ‖x i - z‖ ^ 2))
      simpa using (tendsto_one_div_add_atTop_nhds_zero_nat.const_add (‖x i - z‖ ^ 2)).inv₀ (by simpa [sub_eq_zero] using hx i)
    --> n : ℕ  ⊢ ∫⁻ (x : Cf), ENNReal.ofReal (F n x) ≤ ENNReal.ofReal (8 * W.T)
    · rw [← ofReal_integral_eq_lintegral_ofReal (i n) (.of_forall fun x => by simp only [F]; /-> x : Cf  ⊢ 0 x ≤ (∑ i, (‖x i - z‖ ^ 2 + 1 / (↑n + 1))⁻¹) * W.ψ x ^ 2 -/ positivity)]
      --> ⊢ ENNReal.ofReal (∫ (x : Cf), F n x) ≤ ENNReal.ofReal (8 * W.T)
      exact ENNReal.ofReal_le_ofReal (b n)
  refine ⟨_, ⟨⟨m.aestronglyMeasurable, (hasFiniteIntegral_iff_ofReal p).2 (this.trans_lt ENNReal.ofReal_lt_top)⟩, rfl⟩, ?_⟩
  --> ⊢ ∫ (x : Cf), (fun x => (∑ i, 1 / ‖x i - z‖ ^ 2) * W.ψ x ^ 2) x ≤ 8 * W.T
  rw [integral_eq_lintegral_of_nonneg_ae p m.aestronglyMeasurable]
  --> ⊢ (∫⁻ (a : Cf), ENNReal.ofReal ((∑ i, 1 / ‖a i - z‖ ^ 2) * W.ψ a ^ 2)).toReal ≤ 8 * W.T
  exact ENNReal.toReal_le_of_le_ofReal T0 this
end WF

lemma ae_pair : ∀ᵐ x : Cf, ∀ i j, i ≠ j → x i ≠ x j := by
  simp only [ae_all_iff]; intro i j h
  --> i j : Fin 42;  h : i ≠ j  ⊢ ∀ᵐ (a : Cf), a i ≠ a j
  let L : Cf →ₗ[ℝ] Space := (LinearMap.proj i : Cf →ₗ[ℝ] Space) - (LinearMap.proj j : Cf →ₗ[ℝ] Space)
  have := Measure.addHaar_submodule (volume : Measure Cf) (LinearMap.ker L) (by
    --> ⊢ L.ker ≠ ⊤
    rw [Ne, LinearMap.ker_eq_top]; intro e
    --> e : L = 0  ⊢ False
    have := LinearMap.congr_fun e (Pi.single i (ek 0))
    --> this : L (Pi.single i (ek 0)) = 0 (Pi.single i (ek 0))
    simp [L, h.symm, ek] at this)
  --> this : volume ↑L.ker = 0
  filter_upwards [measure_eq_zero_iff_ae_notMem.1 this] with x hx
  --> x : Cf;  hx : x ∉ ↑L.ker  ⊢ x i ≠ x j
  simpa [L, sub_eq_zero] using hx
end Sol
end

/-! ## Slater determinants -/
noncomputable section
namespace Sol
open MeasureTheory Real Finset
open Filter Topology

/-! ### Coulomb integrals of Gaussians -/
lemma boys_sub {q : ℝ} (hq : 0 < q) (d : ℝ) :
    HasInt (volume.restrict (Set.Ioi 0)) (fun t => ovl (t ^ 2) q d) (π * √π / q * Numerics.boys 0 (q * d)) := by
  let F (t : ℝ) := π * √π / q * ∫ u in (0 : ℝ)..t / √(t ^ 2 + q), exp (-(q * d) * u ^ 2)
  have hc : Continuous fun u : ℝ => exp (-(q * d) * u ^ 2) := by fun_prop
  have hP (x) := (hc.integral_hasStrictDerivAt 0 x).hasDerivAt
  --> hP : ∀ (x : ℝ), HasDerivAt (fun u => ∫ (x : ℝ) in 0..u, rexp (-(q * d) * x ^ 2)) (rexp (-(q * d) * x ^ 2)) x
  have hd (t : ℝ) : HasDerivAt F (ovl (t ^ 2) q d) t := by
    have p : 0 < t ^ 2 + q := by positivity
    have r := sqrt_pos.2 p
    --> r : 0 < √(t ^ 2 + q)
    refine (((hP _).comp t ((hasDerivAt_id' t).fun_div (((hasDerivAt_pow 2 t).add_const q).sqrt p.ne') r.ne')).const_mul _).congr_deriv ?_
    --> ⊢ π * √π / q * (rexp (-(q * d) * (t / √(t ^ 2 + q)) ^ 2) * ((1 * √(t ^ 2 + q) - t * (↑2 * t ^ (2 - 1) / (2 * √(t ^ 2 + q)))) / √(t ^ 2 + q) ^ 2)) = ovl (t ^ 2) q d
    rw [ovl, c32, sqrt_div pi_pos.le, div_pow, sq_sqrt p.le, show -(q * d) * (t ^ 2 / (t ^ 2 + q)) = -(t ^ 2 * q / (t ^ 2 + q)) * d by ring]
    --> ⊢ π * √π / q * (rexp (-(t ^ 2 * q / (t ^ 2 + q)) * d) * (… / (t ^ 2 + q))) = π / (t ^ 2 + q) * (√π / √(t ^ 2 + q)) * rexp (-(t ^ 2 * q / (t ^ 2 + q)) * d)
    generalize exp _ = E
    --> E : ℝ  ⊢ π * √π / q * (E * …) = … * E
    simp; field_simp; rw [sq_sqrt p.le]; /-> ⊢ E * (t ^ 2 + q - t ^ 2) = q * E -/ ring
  have hl : Tendsto F atTop (𝓝 (π * √π / q * Numerics.boys 0 (q * d))) := by
    have h1 : Tendsto (fun t : ℝ => t / √(t ^ 2 + q)) atTop (𝓝 1) := by
      have := (((tendsto_const_nhds (x := q)).div_atTop (tendsto_atTop_add_const_right _ q (tendsto_pow_atTop (α := ℝ) two_ne_zero))).const_sub 1).sqrt
      --> this : Tendsto (fun x => √(1 - q / (x ^ 2 + q))) atTop (𝓝 √(1 - 0))
      rw [sub_zero, sqrt_one] at this
      --> this : Tendsto (fun x => √(1 - q / (x ^ 2 + q))) atTop (𝓝 1)
      refine this.congr' ?_
      --> ⊢ (fun x => √(1 - q / (x ^ 2 + q))) =ᶠ[atTop] fun t => t / √(t ^ 2 + q)
      filter_upwards [eventually_ge_atTop 0] with t ht
      --> t : ℝ;  ht : 0 ≤ t  ⊢ √(1 - q / (t ^ 2 + q)) = t / √(t ^ 2 + q)
      rw [one_sub_div (by positivity), add_sub_cancel_right, sqrt_div (sq_nonneg _), sqrt_sq ht]
    simpa [Numerics.boys, F] using ((hP 1).continuousAt.tendsto.comp h1).const_mul (π * √π / q)
  have hp : ∀ t ∈ Set.Ioi (0 : ℝ), 0 ≤ ovl (t ^ 2) q d := fun t _ => by unfold ovl c32; /-> t : ℝ;  x✝ : t ∈ Set.Ioi 0  ⊢ 0 ≤ π / (t ^ 2 + q) * √(π / (t ^ 2 + q)) * rexp (-(t ^ 2 * q / (t ^ 2 + q)) * d) -/ positivity
  exact ⟨integrableOn_Ioi_deriv_of_nonneg' (fun t _ => hd t) hp hl, by
    --> ⊢ ∫ (x : ℝ) in Set.Ioi 0, (fun t => ovl (t ^ 2) q d) x = π * √π / q * Numerics.boys 0 (q * d)
    rw [integral_Ioi_of_hasDerivAt_of_nonneg' (fun t _ => hd t) hp hl]; /-> ⊢ π * √π / q * Numerics.boys 0 (q * d) - F 0 = π * √π / q * Numerics.boys 0 (q * d) -/ simp [F]⟩

lemma coul_gen {α : Type} [MeasurableSpace α] {μ : Measure α} [SFinite μ] {ρ r : α → ℝ} (mρ : Measurable ρ) (mr : Measurable r)
    (h0 : ∀ x, 0 ≤ ρ x) (r0 : ∀ x, 0 ≤ r x) {q d C : ℝ} (hq : 0 < q)
    (h : ∀ t : ℝ, HasInt μ (fun x => exp (-t ^ 2 * r x ^ 2) * ρ x) (C * ovl (t ^ 2) q d)) :
    HasInt μ (fun x => 1 / r x * ρ x) (C * (2 * π / q * Numerics.boys 0 (q * d))) := by
  have B := (boys_sub hq d).cmul C
  --> B : HasInt (volume.restrict (Set.Ioi 0)) (fun x => C * ovl (x ^ 2) q d) (C * (π * √π / q * Numerics.boys 0 (q * d)))
  have I : Integrable (Function.uncurry fun (t : ℝ) x => exp (-t ^ 2 * r x ^ 2) * ρ x) ((volume.restrict (Set.Ioi 0)).prod μ) := by
    refine (integrable_prod_iff (Measurable.aestronglyMeasurable (by unfold Function.uncurry; fun_prop))).2 ⟨.of_forall fun t => (h t).1, ?_⟩
    --> ⊢ Integrable (fun x => ∫ (y : α), ‖Function.uncurry (fun t x => rexp (-t ^ 2 * r x ^ 2) * ρ x) (x, y)‖ ∂μ) (volume.restrict (Set.Ioi 0))
    simp only [Function.uncurry, norm_of_nonneg (mul_nonneg (exp_pos _).le (h0 _)), (h _).2]; /-> ⊢ Integrable (fun x => C * ovl (x ^ 2) q d) (volume.restrict (Set.Ioi 0)) -/ exact B.1
  have S := integral_integral_swap I
  --> S : ∫ (x : ℝ) in Set.Ioi 0, ∫ (y : α), rexp (-x ^ 2 * r y ^ 2) * ρ y ∂μ = ∫ (y : α), ∫ (x : ℝ) in Set.Ioi 0, rexp (-x ^ 2 * r y ^ 2) * ρ y ∂μ
  simp only [(h _).2, B.2] at S
  --> S : C * (π * √π / q * Numerics.boys 0 (q * d)) = …
  have sp := sqrt_pos.2 pi_pos
  --> sp : 0 < √π
  refine (HasInt.cmul ⟨I.integral_prod_right, S.symm⟩ (2 / √π)).congr (fun x => ?_) (by field_simp)
  --> x : α
  --> ⊢ 1 / r x * ρ x = 2 / √π * ∫ (x_1 : ℝ) in Set.Ioi 0, Function.uncurry (fun t x => rexp (-t ^ 2 * r x ^ 2) * ρ x) (x_1, x)
  simp only [Function.uncurry, integral_mul_const, show ∀ t : ℝ, -t ^ 2 * r x ^ 2 = -(r x ^ 2) * t ^ 2 from fun t => by ring]
  --> ⊢ 1 / r x * ρ x = 2 / √π * ((∫ (a : ℝ) in Set.Ioi 0, rexp (-r x ^ 2 * a ^ 2)) * ρ x)
  rw [integral_gaussian_Ioi, sqrt_div pi_pos.le, sqrt_sq (r0 x)]; /-> ⊢ 1 / r x * ρ x = 2 / √π * (√π / r x / 2 * ρ x) -/ field_simp

lemma coul1 {p : ℝ} (hp : 0 < p) (P R : Space) :
    HasInt volume (fun x => 1 / ‖x - R‖ * gs p P x) (2 * π / p * Numerics.boys 0 (p * ‖R - P‖ ^ 2)) := by
  refine (coul_gen (μ := volume) (C := 1) (ρ := gs p P) (r := fun x => ‖x - R‖) (d := ‖R - P‖ ^ 2) (by fun_prop) (by fun_prop) (fun _ => (gs_pos ..).le) (fun _ => norm_nonneg _) hp
    fun t => ?_).congr (fun _ => rfl) (one_mul _).symm
  --> t : ℝ
  --> ⊢ HasInt volume (fun x => rexp (-t ^ 2 * ‖x - R‖ ^ 2) * gs p P x) (1 * ovl (t ^ 2) p (‖R - P‖ ^ 2))
  rw [one_mul]; /-> ⊢ HasInt volume (fun x => rexp (-t ^ 2 * ‖x - R‖ ^ 2) * gs p P x) (ovl (t ^ 2) p (‖R - P‖ ^ 2)) -/ exact .of_ne (int_gs2 (s := t ^ 2) (by positivity) R P) (by unfold ovl c32; /-> ⊢ π / (t ^ 2 + p) * √(π / (t ^ 2 + p)) * rexp (-(t ^ 2 * p / (t ^ 2 + p)) * ‖R - P‖ ^ 2) ≠ 0 -/ positivity)

lemma coul2 {p q : ℝ} (hp : 0 < p) (hq : 0 < q) (P Q : Space) :
    HasInt (volume.prod volume) (fun x : Space × Space => 1 / ‖x.1 - x.2‖ * (gs p P x.1 * gs q Q x.2))
      (c32 p * c32 q * (2 / √π) * √(p * q / (p + q)) * Numerics.boys 0 (p * q / (p + q) * ‖P - Q‖ ^ 2)) := by
  have cm {a b c d : ℝ} (ha : 0 < a) (hb : 0 < b) (hc : 0 < c) (hd : 0 < d) (h : a * b = c * d) : c32 a * c32 b = c32 c * c32 d := by
    rw [c32_eq ha, c32_eq hb, c32_eq hc, c32_eq hd, ← mul_rpow (by positivity) (by positivity), ← mul_rpow (by positivity) (by positivity),
      div_mul_div_comm, div_mul_div_comm, h]
  have hm : 0 < p * q / (p + q) := by positivity
  refine (coul_gen (μ := volume.prod volume) (C := c32 (p + q)) (ρ := fun x : Space × Space => gs p P x.1 * gs q Q x.2) (r := fun x => ‖x.1 - x.2‖) (d := ‖P - Q‖ ^ 2)
    (by fun_prop) (by fun_prop) (fun _ => (mul_pos (gs_pos ..) (gs_pos ..)).le) (fun _ => norm_nonneg _) hm fun t => ?_).congr (fun _ => rfl) ?_
  --> t : ℝ
  --> ⊢ HasInt (volume.prod volume) (fun x => rexp (-t ^ 2 * ‖x.1 - x.2‖ ^ 2) * (gs p P x.1 * gs q Q x.2)) (c32 (p + q) * ovl (t ^ 2) (p * q / (p + q)) (‖P - Q‖ ^ 2))
  · have I : Integrable (fun x : Space × Space => exp (-t ^ 2 * ‖x.1 - x.2‖ ^ 2) * (gs p P x.1 * gs q Q x.2)) (volume.prod volume) :=
      ((gs_int hp P).mul_prod (gs_int hq Q)).bdd_mul (c := 1) (by fun_prop) (.of_forall fun x => by
        --> x : Space × Space  ⊢ ‖rexp (-t ^ 2 * ‖x.1 - x.2‖ ^ 2)‖ ≤ 1
        rw [norm_of_nonneg (exp_pos _).le]; /-> ⊢ rexp (-t ^ 2 * ‖x.1 - x.2‖ ^ 2) ≤ 1 -/ exact gs_le_one (sq_nonneg t) _ _)
    refine ⟨I, ?_⟩
    --> ⊢ ∫ (x : Space × Space), … x ∂volume.prod volume = c32 (p + q) * …
    have e (x y : Space) : exp (-t ^ 2 * ‖x - y‖ ^ 2) * (gs p P x * gs q Q y) = gs p P x * (gs (t ^ 2) x y * gs q Q y) := by
      rw [gs_comm _ x y, gs.eq_1 _ y]; /-> ⊢ rexp (-t ^ 2 * ‖x - y‖ ^ 2) * (gs p P x * gs q Q y) = gs p P x * (rexp (-t ^ 2 * ‖x - y‖ ^ 2) * gs q Q y) -/ ring
    have h1 : 0 < t ^ 2 + q := by positivity
    have e' (x : Space) : gs p P x * ovl (t ^ 2) q (‖x - Q‖ ^ 2) = c32 (t ^ 2 + q) * (gs p P x * gs (t ^ 2 * q / (t ^ 2 + q)) Q x) := by
      rw [ovl, gs.eq_1 _ Q]; /-> ⊢ gs p P x * (c32 (t ^ 2 + q) * rexp (-(t ^ 2 * q / (t ^ 2 + q)) * ‖x - Q‖ ^ 2)) = c32 (t ^ 2 + q) * (gs p P x * rexp (-(t ^ 2 * q / (t ^ 2 + q)) * ‖x - Q‖ ^ 2)) -/ ring
    rw [integral_prod _ I]; simp only [e, integral_const_mul, int_gs2 h1, e']
    --> ⊢ c32 (t ^ 2 + q) * ∫ (a : Space), gs p P a * gs (t ^ 2 * q / (t ^ 2 + q)) Q a = …
    rw [int_gs2 (by positivity), ovl, ovl, ← mul_assoc, ← mul_assoc]
    --> ⊢ c32 (t ^ 2 + q) * c32 (p + t ^ 2 * q / (t ^ 2 + q)) * rexp (-(p * (t ^ 2 * q / (t ^ 2 + q)) / (p + t ^ 2 * q / (t ^ 2 + q))) * ‖P - Q‖ ^ 2) = c32 (p + q) * c32 (t ^ 2 + p * q / (p + q)) * rexp (-(t ^ 2 * (p * q / (p + q)) / (t ^ 2 + p * q / (p + q))) * ‖P - Q‖ ^ 2)
    congr 1
    --> ⊢ c32 (t ^ 2 + q) * c32 (p + t ^ 2 * q / (t ^ 2 + q)) = c32 (p + q) * c32 (t ^ 2 + p * q / (p + q))
    · exact cm h1 (by positivity) (by positivity) (by positivity) (by field_simp; /-> ⊢ (t ^ 2 + q) * p + t ^ 2 * q = t ^ 2 * (p + q) + q * p -/ ring)
    --> ⊢ rexp (-(p * (t ^ 2 * q / (t ^ 2 + q)) / (p + t ^ 2 * q / (t ^ 2 + q))) * ‖P - Q‖ ^ 2) = rexp (-(t ^ 2 * (p * q / (p + q)) / (t ^ 2 + p * q / (p + q))) * ‖P - Q‖ ^ 2)
    · congr 3; field_simp; /-> ⊢ t ^ 2 * (t ^ 2 * (p + q) + p * q) = t ^ 2 * (p * (t ^ 2 + q) + t ^ 2 * q) -/ ring
  --> ⊢ … * … = c32 (p + q) * (2 * π / (p * q / (p + q)) * Numerics.boys 0 (p * q / (p + q) * ‖P - Q‖ ^ 2))
  · rw [cm hp hq (add_pos hp hq) hm (by field_simp)]
    --> ⊢ c32 (p + q) * c32 (p * q / (p + q)) * (2 / √π) * √(p * q / (p + q)) * … = …
    generalize p * q / (p + q) = m at *
    --> m : ℝ;  hm : 0 < m
    --> ⊢ c32 (p + q) * c32 m * (2 / √π) * √m * Numerics.boys 0 (m * ‖P - Q‖ ^ 2) = c32 (p + q) * (2 * π / m * Numerics.boys 0 (m * ‖P - Q‖ ^ 2))
    have := sqrt_pos.2 hm; have := sqrt_pos.2 pi_pos
    --> this✝ : 0 < √m;  this : 0 < √π
    rw [c32.eq_1 m, sqrt_div pi_pos.le]; /-> ⊢ c32 (p + q) * (π / m * (√π / √m)) * (2 / √π) * √m * Numerics.boys 0 (m * ‖P - Q‖ ^ 2) = … -/ field_simp

lemma boys_erf {x : ℝ} (hx : 0 < x) : Numerics.boys 0 x = √π / 2 * Numerics.erf √x / √x := by
  have := sqrt_pos.2 hx; have := sqrt_pos.2 pi_pos
  have h := intervalIntegral.integral_comp_mul_left (a := 0) (b := 1) (fun t : ℝ => exp (-t ^ 2)) (sqrt_pos.2 hx).ne'
  simp [mul_pow, sq_sqrt hx.le] at h
  simp [Numerics.boys, Numerics.erf, h]; field_simp

lemma boys_taylor {y : ℝ} (hy : 0 ≤ y) (x : ℝ) (hd : |y - x| ≤ 1) :
    |Numerics.boys 0 x - ∑ n ∈ range 5, Numerics.boys n y / n.factorial * (y - x) ^ n| ≤ |y - x| ^ 5 / 100 := by
  have : Numerics.boys 0 x - ∑ n ∈ range 5, Numerics.boys n y / n.factorial * (y - x) ^ n =
      ∫ t in (0 : ℝ)..1, exp (-y * t ^ 2) * (exp ((y - x) * t ^ 2) - ∑ n ∈ range 5, ((y - x) * t ^ 2) ^ n / n.factorial) := by
    simp only [Numerics.boys, ← intervalIntegral.integral_div, ← intervalIntegral.integral_mul_const]
    rw [← intervalIntegral.integral_finsetSum fun n _ => Continuous.intervalIntegrable (by fun_prop) _ _,
      ← intervalIntegral.integral_sub (Continuous.intervalIntegrable (by fun_prop) _ _) (Continuous.intervalIntegrable (by fun_prop) _ _)]
    congr 1; ext t; rw [mul_sub, ← exp_add, mul_sum]; congr 1
    --> t : ℝ  ⊢ t ^ (2 * 0) * rexp (-x * t ^ 2) = rexp (-y * t ^ 2 + (y - x) * t ^ 2)
    · simp; /-> ⊢ -(x * t ^ 2) = -(y * t ^ 2) + (y - x) * t ^ 2 -/ ring
    --> t : ℝ
    --> ⊢ ∑ i ∈ range 5, t ^ (2 * i) * rexp (-y * t ^ 2) / ↑i.factorial * (y - x) ^ i = ∑ i ∈ range 5, rexp (-y * t ^ 2) * (((y - x) * t ^ 2) ^ i / ↑i.factorial)
    · exact sum_congr rfl fun n _ => by rw [mul_pow]; /-> n : ℕ;  x✝ : n ∈ range 5  ⊢ t ^ (2 * n) * rexp (-y * t ^ 2) / ↑n.factorial * (y - x) ^ n = rexp (-y * t ^ 2) * ((y - x) ^ n * (t ^ 2) ^ n / ↑n.factorial) -/ ring
  rw [this]
  --> ⊢ |∫ (t : ℝ) in 0..1, rexp (-y * t ^ 2) * (rexp ((y - x) * t ^ 2) - ∑ n ∈ range 5, ((y - x) * t ^ 2) ^ n / ↑n.factorial)| ≤ |y - x| ^ 5 / 100
  refine (intervalIntegral.norm_integral_le_of_norm_le_const (E := ℝ) (C := |y - x| ^ 5 / 100) fun t ht => ?_).trans_eq (by simp)
  --> t : ℝ;  ht : t ∈ Set.uIoc 0 1  ⊢ ‖…‖ ≤ |y - x| ^ 5 / 100
  rw [Set.uIoc_of_le zero_le_one] at ht
  --> ht : t ∈ Set.Ioc 0 1
  have h1 : |(y - x) * t ^ 2| ≤ |y - x| := by
    rw [abs_mul, abs_of_nonneg (sq_nonneg t)]; /-> ⊢ |y - x| * t ^ 2 ≤ |y - x| -/ exact mul_le_of_le_one_right (abs_nonneg _) (pow_le_one₀ ht.1.le ht.2)
  rw [norm_mul, norm_of_nonneg (exp_pos _).le]
  --> ⊢ rexp (-y * t ^ 2) * ‖rexp ((y - x) * t ^ 2) - …‖ ≤ |y - x| ^ 5 / 100
  refine (mul_le_of_le_one_left (norm_nonneg _) (exp_le_one_iff.2 (by nlinarith [sq_nonneg t]))).trans ?_
  --> ⊢ ‖rexp ((y - x) * t ^ 2) - ∑ n ∈ range 5, ((y - x) * t ^ 2) ^ n / ↑n.factorial‖ ≤ |y - x| ^ 5 / 100
  refine (Real.exp_bound (h1.trans hd) (by norm_num)).trans ?_
  --> ⊢ |(y - x) * t ^ 2| ^ 5 * (↑(Nat.succ 5) / (↑(Nat.factorial 5) * ↑5)) ≤ |y - x| ^ 5 / 100
  have := pow_le_pow_left₀ (abs_nonneg _) h1 5
  --> this : |(y - x) * t ^ 2| ^ 5 ≤ |y - x| ^ 5
  generalize |(y - x) * t ^ 2| = u at *
  --> u : ℝ;  h1 : u ≤ |y - x|;  this : u ^ 5 ≤ |y - x| ^ 5
  --> ⊢ u ^ 5 * (↑(Nat.succ 5) / (↑(Nat.factorial 5) * ↑5)) ≤ |y - x| ^ 5 / 100
  norm_num [Nat.factorial]; /-> ⊢ u ^ 5 * (1 / 100) ≤ |y - x| ^ 5 / 100 -/ linarith

lemma boys_range {x : ℝ} (hx : 0 ≤ x) : 0 ≤ Numerics.boys 0 x ∧ Numerics.boys 0 x ≤ 1 := by
  simp only [Numerics.boys, mul_zero, pow_zero, one_mul]
  --> ⊢ 0 ≤ ∫ (t : ℝ) in 0..1, rexp (-x * t ^ 2) ∧ ∫ (t : ℝ) in 0..1, rexp (-x * t ^ 2) ≤ 1
  refine ⟨intervalIntegral.integral_nonneg zero_le_one fun _ _ => (exp_pos _).le, ?_⟩
  --> ⊢ ∫ (t : ℝ) in 0..1, rexp (-x * t ^ 2) ≤ 1
  refine (intervalIntegral.integral_mono (g := fun _ => 1) zero_le_one (Continuous.intervalIntegrable (by fun_prop) _ _) (by simp)
    fun t => exp_le_one_iff.2 (by nlinarith [sq_nonneg t])).trans_eq (by simp)

/-! ### Integrals of products -/
lemma int_prod0 {N : ℕ} {h : Fin N → Space → ℝ} {v : Fin N → ℝ} (H : ∀ i, HasInt volume (h i) (v i)) :
    HasInt volume (fun x : Fin N → Space => ∏ i, h i (x i)) (∏ i, v i) :=
  ⟨Integrable.fintype_prod fun i => (H i).1, by rw [integral_fintype_prod_volume_eq_prod]; simp only [(H _).2]⟩

lemma int_prod1 {N : ℕ} {h : Fin N → Space → ℝ} {v : Fin N → ℝ} (H : ∀ i, HasInt volume (h i) (v i)) (a : Fin N) {k w} (K : HasInt volume k w) :
    HasInt volume (fun x : Fin N → Space => k (x a) * ∏ i ∈ univ.erase a, h i (x i)) (w * ∏ i ∈ univ.erase a, v i) := by
  refine (int_prod0 (h := fun i => if i = a then k else h i) (v := fun i => if i = a then w else v i) fun i => by split_ifs; exacts [K, H i]).congr (fun x => ?_) ?_ <;>
  · rw [← mul_prod_erase univ _ (mem_univ a)]; simp only [if_true]; congr 1
    exact prod_congr rfl fun i hi => by rw [if_neg (ne_of_mem_erase hi)]

lemma int_prod2 {n : ℕ} {h : Fin (n + 2) → Space → ℝ} {v : Fin (n + 2) → ℝ} (H : ∀ i, HasInt volume (h i) (v i)) {a b : Fin (n + 2)} (hab : b ≠ a)
    {U : Space → Space → ℝ} {w} (K : HasInt (volume.prod volume) (fun x : Space × Space => U x.1 x.2 * (h a x.1 * h b x.2)) w) :
    HasInt volume (fun x : Fin (n + 2) → Space => U (x a) (x b) * ∏ i, h i (x i)) (w * ∏ i, if i = a ∨ i = b then 1 else v i) := by
  obtain ⟨b, rfl⟩ := Fin.exists_succAbove_eq hab
  --> b : Fin (n + 1);  hab : a.succAbove b ≠ a
  --> K : HasInt (volume.prod volume) (fun x => U x.1 x.2 * (h a x.1 * h (a.succAbove b) x.2)) w
  --> ⊢ HasInt volume (fun x => U (x a) (x (a.succAbove b)) * ∏ i, h i (x i)) (w * ∏ i, if i = a ∨ i = a.succAbove b then 1 else v i)
  have P := int_prod0 fun i : Fin n => H (a.succAbove (b.succAbove i))
  --> P : HasInt volume (fun x => ∏ i, h (a.succAbove (b.succAbove i)) (x i)) (∏ i, v (a.succAbove (b.succAbove i)))
  let e := (MeasurableEquiv.piFinSuccAbove (fun _ => Space) a).trans
    (((MeasurableEquiv.refl Space).prodCongr (MeasurableEquiv.piFinSuccAbove (fun _ => Space) b)).trans MeasurableEquiv.prodAssoc.symm)
  have m : MeasurePreserving e volume ((volume.prod volume).prod volume) :=
    (volume_preserving_piFinSuccAbove (fun _ => Space) a).trans (MeasurePreserving.trans (μb := volume.prod (volume.prod volume))
      ((MeasurePreserving.id volume).prod (volume_preserving_piFinSuccAbove (fun _ => Space) b)) (measurePreserving_prodAssoc _ _ _).symm)
  have I := K.1.mul_prod P.1
  --> I : Integrable (fun z => U z.1.1 z.1.2 * (h a z.1.1 * h (a.succAbove b) z.1.2) * ∏ i, h (a.succAbove (b.succAbove i)) (z.2 i)) ((volume.prod volume).prod volume)
  refine HasInt.congr ⟨(m.integrable_comp_emb e.measurableEmbedding).2 I, (m.integral_comp' _).trans (integral_prod_mul (fun x : Space × Space => U x.1 x.2 * (h a x.1 * h (a.succAbove b) x.2))
    (fun x : Fin n → Space => ∏ i, h (a.succAbove (b.succAbove i)) (x i)))⟩ (fun x => ?_) ?_
  --> x : Fin (n + 2) → Space
  --> ⊢ … = ((fun z => U z.1.1 z.1.2 * (h a z.1.1 * h (a.succAbove b) z.1.2) * ∏ i, h (a.succAbove (b.succAbove i)) (z.2 i)) ∘ ⇑e) x
  · rw [Fin.prod_univ_succAbove _ a, Fin.prod_univ_succAbove _ b, ← mul_assoc (h a _), ← mul_assoc]; /-> ⊢ U (x a) (x (a.succAbove b)) * (h a (x a) * h (a.succAbove b) (x (a.succAbove b))) * ∏ i, h (a.succAbove (b.succAbove i)) (x (a.succAbove (b.succAbove i))) = … -/ rfl
  --> ⊢ … = (∫ (x : Space × Space), U x.1 x.2 * (h a x.1 * h (a.succAbove b) x.2) ∂volume.prod volume) * ∫ (y : Fin n → Space), ∏ i, h (a.succAbove (b.succAbove i)) (y i) ∂volume
  · rw [K.2, P.2, Fin.prod_univ_succAbove _ a, Fin.prod_univ_succAbove _ b]; /-> ⊢ w * ((if a = a ∨ a = a.succAbove b then 1 else v a) * ((if a.succAbove b = a ∨ a.succAbove b = a.succAbove b then 1 else v (a.succAbove b)) * ∏ i, if a.succAbove (b.succAbove i) = a ∨ a.succAbove (b.succAbove i) = a.succAbove b then 1 else v (a.succAbove (b.succAbove i)))) = w * ∏ i, v (a.succAbove (b.succAbove i)) -/ simp

/-! ### Slater determinants -/
section slater
open Equiv
variable {n : ℕ} (sp : Fin (n + 2) → Prop) [DecidablePred sp] (φ : Fin (n + 2) → Sw)
def Hs : Finset (Perm (Fin (n + 2))) := univ.filter fun σ => ∀ i, sp (σ i) ↔ sp i
lemma mem_Hs {σ} : σ ∈ Hs sp ↔ ∀ i, sp (σ i) ↔ sp i := by simp [Hs]
def sg (σ : Perm (Fin (n + 2))) : ℝ := ((Perm.sign σ : ℤ) : ℝ)
lemma sg_sq (σ : Perm (Fin (n + 2))) : sg σ * sg σ = 1 := by rcases Int.units_eq_one_or (Perm.sign σ) with h | h <;> simp [sg, h]
lemma sg_swap (σ : Perm (Fin (n + 2))) {a b} (h : a ≠ b) : sg (σ * swap a b) = -sg σ := by simp [sg, h]
lemma swap_Hs {σ} (hσ : σ ∈ Hs sp) (a b) : σ * swap a b ∈ Hs sp ↔ (sp a ↔ sp b) := by
  rw [mem_Hs] at *; simp only [Perm.mul_apply, hσ]
  --> hσ : ∀ (i : Fin (n + 2)), sp (σ i) ↔ sp i
  --> ⊢ (∀ (i : Fin (n + 2)), sp ((swap a b) i) ↔ sp i) ↔ (sp a ↔ sp b)
  exact ⟨fun h => by simpa using h b, fun h i => by rw [swap_apply_def]; /-> h : sp a ↔ sp b;  i : Fin (n + 2)  ⊢ sp (if i = a then b else if i = b then a else i) ↔ sp i -/ grind⟩
def slater (x : Fin (n + 2) → Space) : ℝ := ∑ σ ∈ Hs sp, sg σ * ∏ i, φ (σ i) (x i)

lemma slater_anti {a b} (h : a ≠ b) (e : sp a ↔ sp b) (x) : slater sp φ (x ∘ swap a b) = -slater sp φ x := by
  rw [slater, slater, ← sum_neg_distrib]
  --> ⊢ ∑ σ ∈ Hs sp, sg σ * ∏ i, (φ (σ i)) ((x ∘ ⇑(swap a b)) i) = ∑ x_1 ∈ Hs sp, -(sg x_1 * ∏ i, (φ (x_1 i)) (x i))
  refine sum_nbij' (· * swap a b) (· * swap a b) (fun σ hσ => (swap_Hs sp hσ a b).2 e) (fun σ hσ => (swap_Hs sp hσ a b).2 e)
    (by simp) (by simp) fun σ _ => ?_
  --> σ : Perm (Fin (n + 2));  x✝ : σ ∈ Hs sp
  --> ⊢ sg σ * ∏ i, (φ (σ i)) ((x ∘ ⇑(swap a b)) i) = -(sg (σ * swap a b) * ∏ i, (φ ((σ * swap a b) i)) (x i))
  rw [sg_swap σ h, ← Equiv.prod_comp (swap a b)]; /-> ⊢ sg σ * ∏ i, (φ (σ ((swap a b) i))) ((x ∘ ⇑(swap a b)) ((swap a b) i)) = -(-sg σ * ∏ i, (φ ((σ * swap a b) i)) (x i)) -/ simp
lemma slater_smooth : ContDiff ℝ (⊤ : ℕ∞) (slater sp φ) :=
  ContDiff.sum fun σ _ => contDiff_const.mul (contDiff_prod fun i _ => ((φ _).smooth ⊤).comp (contDiff_apply ℝ Space i))
lemma slater_D (a k x) : fderiv ℝ (slater sp φ) x (Pi.single a (ek k)) =
    ∑ σ ∈ Hs sp, sg σ * (D k (φ (σ a)) (x a) * ∏ i ∈ univ.erase a, φ (σ i) (x i)) := by
  have := HasFDerivAt.fun_sum (u := Hs sp) fun σ _ => (HasFDerivAt.finsetProd (u := univ) fun i _ =>
    ((φ (σ i)).hasFDerivAt (x i)).comp x (hasFDerivAt_apply (𝕜 := ℝ) i x)).const_mul (sg σ)
  --> this : HasFDerivAt (fun y => ∑ i ∈ Hs sp, sg i * ∏ i_1, (⇑(φ (i i_1)) ∘ fun f => f i_1) y) (∑ i ∈ Hs sp, sg i • ∑ i_1, (∏ j ∈ univ.erase i_1, (⇑(φ (i j)) ∘ fun f => f j) x) • fderiv ℝ (⇑(φ (i i_1))) (x i_1) ∘SL ContinuousLinearMap.proj i_1) x
  refine (congrArg (fun L => L (Pi.single a (ek k))) this.fderiv).trans ?_
  --> ⊢ (∑ i ∈ Hs sp, sg i • ∑ i_1, (∏ j ∈ univ.erase i_1, (⇑(φ (i j)) ∘ fun f => f j) x) • fderiv ℝ (⇑(φ (i i_1))) (x i_1) ∘SL ContinuousLinearMap.proj i_1) (Pi.single a (ek k)) = …
  simp; refine sum_congr rfl fun σ _ => ?_
  --> σ : Perm (Fin (n + 2));  x✝ : σ ∈ Hs sp
  --> ⊢ sg σ * ∑ i, (∏ x_1 ∈ univ.erase i, (φ (σ x_1)) (x x_1)) * (fderiv ℝ (⇑(φ (σ i))) (x i)) (Pi.single a (ek k) i) = …
  rw [sum_eq_single a (fun i _ h => by simp [h]) (by simp)]; /-> ⊢ sg σ * ((∏ x_1 ∈ univ.erase a, (φ (σ x_1)) (x x_1)) * (fderiv ℝ (⇑(φ (σ a))) (x a)) (Pi.single a (ek k) a)) = … -/ simp [D_ap, mul_comm]

variable (ho : ∀ i j, (sp i ↔ sp j) → ip (φ i) (φ j) = if i = j then 1 else 0)
include ho
lemma ho' {σ τ} (hσ : σ ∈ Hs sp) (hτ : τ ∈ Hs sp) (i) : HasInt volume (fun x => φ (σ i) x * φ (τ i) x) (if σ i = τ i then 1 else 0) :=
  ⟨int_mul _ _, ho _ _ (by rw [(mem_Hs sp).1 hσ, (mem_Hs sp).1 hτ])⟩
lemma slater1 (a) (u v : Fin (n + 2) → Space → ℝ) (t : Fin (n + 2) → Fin (n + 2) → ℝ) (H : ∀ i j, HasInt volume (fun x => u i x * v j x) (t i j)) :
    HasInt volume (fun x : Fin (n + 2) → Space => (∑ σ ∈ Hs sp, sg σ * (u (σ a) (x a) * ∏ i ∈ univ.erase a, φ (σ i) (x i))) *
      ∑ σ ∈ Hs sp, sg σ * (v (σ a) (x a) * ∏ i ∈ univ.erase a, φ (σ i) (x i))) (∑ σ ∈ Hs sp, t (σ a) (σ a)) := by
  refine (HasInt.sum (Hs sp) fun σ hσ => HasInt.sum (Hs sp) fun τ hτ =>
    (int_prod1 (ho' sp φ ho hσ hτ) a (H (σ a) (τ a))).cmul (sg σ * sg τ)).congr (fun x => ?_) ?_
  --> x : Fin (n + 2) → Space
  --> ⊢ … = ∑ i ∈ Hs sp, ∑ i_1 ∈ Hs sp, sg i * sg i_1 * (u (i a) (x a) * v (i_1 a) (x a) * ∏ i_2 ∈ univ.erase a, (φ (i i_2)) (x i_2) * (φ (i_1 i_2)) (x i_2))
  · rw [sum_mul_sum]; /-> ⊢ ∑ i ∈ Hs sp, ∑ j ∈ Hs sp, sg i * (u (i a) (x a) * ∏ i_1 ∈ univ.erase a, (φ (i i_1)) (x i_1)) * (sg j * (v (j a) (x a) * ∏ i ∈ univ.erase a, (φ (j i)) (x i))) = … -/ exact sum_congr rfl fun σ _ => sum_congr rfl fun τ _ => by rw [prod_mul_distrib]; /-> σ : Perm (Fin (n + 2));  x✝¹ : σ ∈ Hs sp;  τ : Perm (Fin (n + 2));  x✝ : τ ∈ Hs sp  ⊢ sg σ * (u (σ a) (x a) * ∏ i ∈ univ.erase a, (φ (σ i)) (x i)) * (sg τ * (v (τ a) (x a) * ∏ i ∈ univ.erase a, (φ (τ i)) (x i))) = sg σ * sg τ * (u (σ a) (x a) * v (τ a) (x a) * ((∏ x_1 ∈ univ.erase a, (φ (σ x_1)) (x x_1)) * ∏ x_1 ∈ univ.erase a, (φ (τ x_1)) (x x_1))) -/ ring
  --> ⊢ ∑ σ ∈ Hs sp, t (σ a) (σ a) = ∑ i ∈ Hs sp, ∑ i_1 ∈ Hs sp, sg i * sg i_1 * (t (i a) (i_1 a) * ∏ i_2 ∈ univ.erase a, if i i_2 = i_1 i_2 then 1 else 0)
  · refine sum_congr rfl fun σ hσ => ?_
    --> σ : Perm (Fin (n + 2));  hσ : σ ∈ Hs sp
    --> ⊢ t (σ a) (σ a) = ∑ i ∈ Hs sp, sg σ * sg i * (t (σ a) (i a) * ∏ i_1 ∈ univ.erase a, if σ i_1 = i i_1 then 1 else 0)
    rw [sum_eq_single_of_mem σ hσ]
    --> ⊢ t (σ a) (σ a) = sg σ * sg σ * (t (σ a) (σ a) * ∏ i ∈ univ.erase a, if σ i = σ i then 1 else 0)
    · simp [sg_sq]
    --> ⊢ ∀ b ∈ Hs sp, b ≠ σ → sg σ * sg b * (t (σ a) (b a) * ∏ i ∈ univ.erase a, if σ i = b i then 1 else 0) = 0
    · intro τ _ h
      --> τ : Perm (Fin (n + 2));  a✝ : τ ∈ Hs sp;  h : τ ≠ σ
      --> ⊢ sg σ * sg τ * (t (σ a) (τ a) * ∏ i ∈ univ.erase a, if σ i = τ i then 1 else 0) = 0
      rw [prod_boole, if_neg]; /-> ⊢ sg σ * sg τ * (t (σ a) (τ a) * 0) = 0 -/ · simp
      --> ⊢ ¬∀ i ∈ univ.erase a, σ i = τ i
      intro e; apply h; ext1 i
      --> e : ∀ i ∈ univ.erase a, σ i = τ i;  i : Fin (n + 2)  ⊢ τ i = σ i
      simp only [mem_erase, mem_univ, and_true] at e
      --> e : ∀ (i : Fin (n + 2)), i ≠ a → σ i = τ i
      obtain ⟨d, hd⟩ := σ.surjective (τ a)
      --> d : Fin (n + 2);  hd : σ d = τ a
      have := e d; have := e i; have : τ d = τ a → d = a := fun h => τ.injective h
      grind

lemma slater2 {a b} (hab : b ≠ a) (U : Space → Space → ℝ) (t : Fin (n + 2) → Fin (n + 2) → Fin (n + 2) → Fin (n + 2) → ℝ)
    (H : ∀ i j k l, HasInt (volume.prod volume) (fun x : Space × Space => U x.1 x.2 * (φ i x.1 * φ j x.1 * (φ k x.2 * φ l x.2))) (t i j k l)) :
    HasInt volume (fun x : Fin (n + 2) → Space => U (x a) (x b) * slater sp φ x ^ 2)
      (∑ σ ∈ Hs sp, (t (σ a) (σ a) (σ b) (σ b) - if sp (σ a) ↔ sp (σ b) then t (σ a) (σ b) (σ b) (σ a) else 0)) := by
  refine (HasInt.sum (Hs sp) fun σ hσ => HasInt.sum (Hs sp) fun τ hτ =>
    (int_prod2 (ho' sp φ ho hσ hτ) hab (H (σ a) (τ a) (σ b) (τ b))).cmul (sg σ * sg τ)).congr (fun x => ?_) ?_
  --> x : Fin (n + 2) → Space
  --> ⊢ U (x a) (x b) * slater sp φ x ^ 2 = ∑ i ∈ Hs sp, ∑ i_1 ∈ Hs sp, sg i * sg i_1 * (U (x a) (x b) * ∏ i_2, (φ (i i_2)) (x i_2) * (φ (i_1 i_2)) (x i_2))
  · rw [sq, slater, sum_mul_sum]; simp only [mul_sum]
    --> ⊢ ∑ x_1 ∈ Hs sp, ∑ i ∈ Hs sp, U (x a) (x b) * ((sg x_1 * ∏ i, (φ (x_1 i)) (x i)) * (sg i * ∏ i_1, (φ (i i_1)) (x i_1))) = …
    exact sum_congr rfl fun σ _ => sum_congr rfl fun τ _ => by rw [prod_mul_distrib]; /-> σ : Perm (Fin (n + 2));  x✝¹ : σ ∈ Hs sp;  τ : Perm (Fin (n + 2));  x✝ : τ ∈ Hs sp  ⊢ U (x a) (x b) * ((sg σ * ∏ i, (φ (σ i)) (x i)) * (sg τ * ∏ i, (φ (τ i)) (x i))) = sg σ * sg τ * (U (x a) (x b) * ((∏ x_1, (φ (σ x_1)) (x x_1)) * ∏ x_1, (φ (τ x_1)) (x x_1))) -/ ring
  --> ⊢ ∑ σ ∈ Hs sp, … = ∑ i ∈ Hs sp, ∑ i_1 ∈ Hs sp, sg i * sg i_1 * (t (i a) (i_1 a) (i b) (i_1 b) * ∏ i_2, if i_2 = a ∨ i_2 = b then 1 else if i i_2 = i_1 i_2 then 1 else 0)
  · refine sum_congr rfl fun σ hσ => ?_
    --> σ : Perm (Fin (n + 2));  hσ : σ ∈ Hs sp
    --> ⊢ … = ∑ i ∈ Hs sp, sg σ * sg i * (t (σ a) (i a) (σ b) (i b) * ∏ i_1, if i_1 = a ∨ i_1 = b then 1 else if σ i_1 = i i_1 then 1 else 0)
    have ne : σ * swap a b ≠ σ := by simp [hab.symm]
    have (τ : Perm (Fin (n + 2))) : sg σ * sg τ * (t (σ a) (τ a) (σ b) (τ b) * ∏ i, if i = a ∨ i = b then 1 else if σ i = τ i then 1 else 0) =
        (if τ = σ then t (σ a) (σ a) (σ b) (σ b) else 0) - if τ = σ * swap a b then t (σ a) (σ b) (σ b) (σ a) else 0 := by
      by_cases h1 : τ = σ
      --> h1 : τ = σ
      · rw [if_pos h1, h1, if_neg ne.symm]; /-> ⊢ sg σ * sg σ * (t (σ a) (σ a) (σ b) (σ b) * ∏ i, if i = a ∨ i = b then 1 else if σ i = σ i then 1 else 0) = t (σ a) (σ a) (σ b) (σ b) - 0 -/ simp [sg_sq]
      --> h1 : ¬τ = σ
      by_cases h2 : τ = σ * swap a b
      --> h2 : τ = σ * swap a b
      · rw [if_neg h1, if_pos h2, h2, sg_swap σ hab.symm, prod_eq_one fun i _ => by simp only [Perm.mul_apply, swap_apply_def]; /-> i : Fin (n + 2);  x✝ : i ∈ univ  ⊢ (if i = a ∨ i = b then 1 else if σ i = σ (if i = a then b else if i = b then a else i) then 1 else 0) = 1 -/ grind]
        --> ⊢ sg σ * -sg σ * (t (σ a) ((σ * swap a b) a) (σ b) ((σ * swap a b) b) * 1) = 0 - t (σ a) (σ b) (σ b) (σ a)
        simp [sg_sq]
      --> h2 : ¬τ = σ * swap a b
      obtain ⟨i, i1, i2⟩ : ∃ i, ¬(i = a ∨ i = b) ∧ σ i ≠ τ i := by
        by_contra! e
        --> e : ∀ (i : Fin (n + 2)), i ≠ a ∧ i ≠ b → σ i = τ i  ⊢ False
        have k (c) (hc : c = a ∨ c = b) : τ c = σ a ∨ τ c = σ b := by
          obtain ⟨d, hd⟩ := σ.surjective (τ c)
          --> d : Fin (n + 2);  hd : σ d = τ c
          have := e d; have : τ d = τ c → d = c := fun h => τ.injective h
          grind
        have ka := k a (.inl rfl); have kb := k b (.inr rfl); have := τ.injective.ne hab
        --> ka : τ a = σ a ∨ τ a = σ b;  kb : τ b = σ a ∨ τ b = σ b;  this : τ b ≠ τ a
        rcases ka with ka | ka
        --> ka : τ a = σ a
        · apply h1; ext1 i; have := e i; /-> i : Fin (n + 2);  this : i ≠ a ∧ i ≠ b → σ i = τ i  ⊢ τ i = σ i -/ grind
        --> ka : τ a = σ b
        · apply h2; ext1 i; have := e i; simp only [Perm.mul_apply, swap_apply_def]; /-> i : Fin (n + 2);  this : i ≠ a ∧ i ≠ b → σ i = τ i  ⊢ τ i = σ (if i = a then b else if i = b then a else i) -/ grind
      rw [if_neg h1, if_neg h2, prod_eq_zero (mem_univ i) (by rw [if_neg i1, if_neg i2])]; /-> ⊢ sg σ * sg τ * (t (σ a) (τ a) (σ b) (τ b) * 0) = 0 - 0 -/ simp
    simp only [this, sum_sub_distrib, sum_ite_eq', if_pos hσ, swap_Hs sp hσ, (mem_Hs sp).1 hσ]

lemma slaterV (a) (V : Space → ℝ) (t : Fin (n + 2) → Fin (n + 2) → ℝ) (H : ∀ i j, HasInt volume (fun x => V x * (φ i x * φ j x)) (t i j)) :
    HasInt volume (fun x : Fin (n + 2) → Space => V (x a) * slater sp φ x ^ 2) (∑ σ ∈ Hs sp, t (σ a) (σ a)) := by
  refine (slater1 sp φ ho a (fun i x => V x * φ i x) (fun i => φ i) t fun i j => (H i j).congr (fun _ => by ring) rfl).congr (fun x => ?_) rfl
  --> x : Fin (n + 2) → Space
  --> ⊢ V (x a) * slater sp φ x ^ 2 = (∑ σ ∈ Hs sp, sg σ * (V (x a) * (φ (σ a)) (x a) * ∏ i ∈ univ.erase a, (φ (σ i)) (x i))) * ∑ σ ∈ Hs sp, sg σ * ((φ (σ a)) (x a) * ∏ i ∈ univ.erase a, (φ (σ i)) (x i))
  have (σ : Perm (Fin (n + 2))) := mul_prod_erase univ (fun i => φ (σ i) (x i)) (mem_univ a)
  --> this : ∀ (σ : Perm (Fin (n + 2))), (φ (σ a)) (x a) * ∏ x_1 ∈ univ.erase a, (φ (σ x_1)) (x x_1) = ∏ x_1, (φ (σ x_1)) (x x_1)
  simp only [mul_assoc, this, mul_left_comm _ (V _), ← mul_sum, slater, sq]

theorem slater_energy (V : Space → ℝ) (U : Space → Space → ℝ) (v : Fin (n + 2) → Fin (n + 2) → ℝ) (t : Fin (n + 2) → Fin (n + 2) → Fin (n + 2) → Fin (n + 2) → ℝ)
    (hv : ∀ i j, HasInt volume (fun x => V x * (φ i x * φ j x)) (v i j))
    (ht : ∀ i j k l, HasInt (volume.prod volume) (fun x : Space × Space => U x.1 x.2 * (φ i x.1 * φ j x.1 * (φ k x.2 * φ l x.2))) (t i j k l)) :
    ∃ c > 0, HasInt volume (fun x => slater sp φ x ^ 2) c ∧ (∀ a k, Integrable fun x => fderiv ℝ (slater sp φ) x (Pi.single a (ek k)) ^ 2) ∧
      HasInt volume (kinetic (fun _ => 1) (slater sp φ)) (c * ∑ i, kin (φ i) (φ i)) ∧
      HasInt volume (fun x => (∑ a, V (x a)) * slater sp φ x ^ 2) (c * ∑ i, v i i) ∧
      HasInt volume (fun x => (∑ a, ∑ b ∈ univ.erase a, U (x a) (x b)) * slater sp φ x ^ 2) (c * ∑ i, ∑ j, (t i i j j - if sp i ↔ sp j then t i j j i else 0)) := by
  have av (f : Fin (n + 2) → ℝ) : (Hs sp).card * ∑ i, f i = ∑ a, ∑ σ ∈ Hs sp, f (σ a) := by
    rw [sum_comm]; /-> ⊢ ↑(#(Hs sp)) * ∑ i, f i = ∑ y ∈ Hs sp, ∑ x, f (y x) -/ simp only [Equiv.sum_comp _ f, sum_const, nsmul_eq_mul]
  have K (a k) : HasInt volume (fun x => fderiv ℝ (slater sp φ) x (Pi.single a (ek k)) ^ 2) (∑ σ ∈ Hs sp, ip (D k (φ (σ a))) (D k (φ (σ a)))) :=
    (slater1 sp φ ho a (fun i => D k (φ i)) (fun i => D k (φ i)) (fun i j => ip (D k (φ i)) (D k (φ j))) fun i j => ⟨int_mul _ _, rfl⟩).congr (fun x => by rw [slater_D, sq]) rfl
  refine ⟨(Hs sp).card, Nat.cast_pos.2 (card_pos.2 ⟨1, by simp [mem_Hs]⟩), ?_, fun a k => (K a k).1, ?_, ?_, ?_⟩
  --> ⊢ HasInt volume (fun x => slater sp φ x ^ 2) ↑(#(Hs sp))
  · exact (slaterV sp φ ho 0 1 (fun i j => ip (φ i) (φ j)) fun i j => HasInt.congr ⟨int_mul (φ i) (φ j), rfl⟩ (by simp) rfl).congr (by simp) (by simp [ho])
  --> ⊢ HasInt volume (kinetic (fun x => 1) (slater sp φ)) (↑(#(Hs sp)) * ∑ i, (kin (φ i)) (φ i))
  · refine (HasInt.sum univ fun a _ => HasInt.sum univ fun k _ => (K a k).cmul 2⁻¹).congr (fun x => by simp [kinetic, ek, div_eq_inv_mul]) ?_
    --> ⊢ ↑(#(Hs sp)) * ∑ i, (kin (φ i)) (φ i) = ∑ i, ∑ i_1, 2⁻¹ * ∑ σ ∈ Hs sp, (ip ((D i_1) (φ (σ i)))) ((D i_1) (φ (σ i)))
    rw [av]; simp only [kin_def, mul_sum]; /-> ⊢ ∑ x, ∑ x_1 ∈ Hs sp, ∑ i, 2⁻¹ * (ip ((D i) (φ (x_1 x)))) ((D i) (φ (x_1 x))) = ∑ x, ∑ x_1, ∑ i ∈ Hs sp, 2⁻¹ * (ip ((D x_1) (φ (i x)))) ((D x_1) (φ (i x))) -/ exact sum_congr rfl fun a _ => sum_comm
  --> ⊢ HasInt volume (fun x => (∑ a, V (x a)) * slater sp φ x ^ 2) (↑(#(Hs sp)) * ∑ i, v i i)
  · exact (HasInt.sum univ fun a _ => slaterV sp φ ho a V v hv).congr (fun x => sum_mul ..) (av _)
  --> ⊢ HasInt volume … (↑(#(Hs sp)) * …)
  · refine (HasInt.sum univ fun a _ => HasInt.sum (univ.erase a) fun b hb => slater2 sp φ ho (ne_of_mem_erase hb) U t ht).congr (fun x => by simp only [sum_mul]) ?_
    --> ⊢ ↑(#(Hs sp)) * … = ∑ i, ∑ i_1 ∈ univ.erase i, ∑ σ ∈ Hs sp, (t (σ i) (σ i) (σ i_1) (σ i_1) - if sp (σ i) ↔ sp (σ i_1) then t (σ i) (σ i_1) (σ i_1) (σ i) else 0)
    rw [av]; refine sum_congr rfl fun a _ => ?_
    --> a : Fin (n + 2);  x✝ : a ∈ univ
    --> ⊢ ∑ σ ∈ Hs sp, ∑ j, (t (σ a) (σ a) j j - if sp (σ a) ↔ sp j then t (σ a) j j (σ a) else 0) = ∑ i ∈ univ.erase a, ∑ σ ∈ Hs sp, (t (σ a) (σ a) (σ i) (σ i) - if sp (σ a) ↔ sp (σ i) then t (σ a) (σ i) (σ i) (σ a) else 0)
    rw [sum_erase _ (by simp), sum_comm (s := univ)]
    --> ⊢ … = ∑ y ∈ Hs sp, ∑ x, (t (y a) (y a) (y x) (y x) - if sp (y a) ↔ sp (y x) then t (y a) (y x) (y x) (y a) else 0)
    exact sum_congr rfl fun σ _ => (Equiv.sum_comp σ _).symm
end slater

/-! ### Cutting off a trial function -/
lemma cs_mul {X : Type} [TopologicalSpace X] {f g : X → ℝ} (h : HasCompactSupport g) : HasCompactSupport fun x => f x * g x := h.mul_left
lemma nmul_le (a b : ℝ) : ‖a * b‖ ≤ a ^ 2 + b ^ 2 := by
  rw [norm_eq_abs, abs_le]; constructor <;> nlinarith [sq_nonneg (a + b), sq_nonneg (a - b)]
set_option maxHeartbeats 1000000 in
theorem cutoff {N : ℕ} (up : ℕ) (nuc : List (ℝ × Space)) (E c t v : ℝ) (ψ : (Fin N → Space) → ℝ) (sm : ContDiff ℝ (⊤ : ℕ∞) ψ) (pa : Pauli up ψ)
    (hc : 0 < c) (h1 : HasInt volume (fun x => ψ x ^ 2) c) (h2 : ∀ a k, Integrable fun x => fderiv ℝ ψ x (Pi.single a (ek k)) ^ 2)
    (h3 : HasInt volume (kinetic (fun _ => 1) ψ) t) (h4 : HasInt volume (fun x => (molecule N up nuc).potential x * ψ x ^ 2) v)
    (hE : ∀ f, (molecule N up nuc).IsState f → E ≤ (molecule N up nuc).energy f) : E * c ≤ t + v := by
  let β : ContDiffBump (0 : Space) := ⟨1, 2, one_pos, one_lt_two⟩
  let B (x : Fin N → Space) := ∏ i, β (x i)
  have Bs : ContDiff ℝ (⊤ : ℕ∞) B := contDiff_prod fun i _ => β.contDiff.comp (contDiff_apply ℝ Space i)
  have Bc : HasCompactSupport B := .intro (isCompact_univ_pi fun _ => β.hasCompactSupport) fun x hx => by
    --> x : Fin N → Space;  hx : x ∉ Set.univ.pi fun x => tsupport ↑β  ⊢ B x = 0
    obtain ⟨i, hi⟩ := not_forall.1 (mt Set.mem_univ_pi.2 hx)
    --> i : Fin N;  hi : x i ∉ tsupport ↑β
    exact prod_eq_zero (mem_univ i) (image_eq_zero_of_notMem_tsupport hi)
  have B0 : B 0 = 1 := prod_eq_one fun i _ => β.one_of_mem_closedBall (by simp [β])
  have Bp (x) (σ : Equiv.Perm (Fin N)) : B (x ∘ σ) = B x := Equiv.prod_comp σ fun i => β (x i)
  clear_value B
  let Cv (F : ℝ → (Fin N → Space) → ℝ) : Prop := ∃ g : ℝ → ℝ, Continuous g ∧ ∀ e, HasInt volume (F e) (g e)
  have base {b f : (Fin N → Space) → ℝ} (bc : Continuous b) (bs : HasCompactSupport b) (hf : Integrable f) : Cv fun e x => b (e • x) * f x := by
    obtain ⟨C, hC⟩ := bc.bounded_above_of_compact_support bs
    --> C : ℝ;  hC : ∀ (x : Fin N → Space), ‖b x‖ ≤ C
    have i (e : ℝ) : Integrable fun x => b (e • x) * f x := hf.bdd_mul (by fun_prop) (.of_forall fun x => hC _)
    refine ⟨_, continuous_of_dominated (fun e => (i e).1) (fun e => .of_forall fun x => ?_) (hf.norm.const_mul C)
      (.of_forall fun x => by fun_prop), fun e => ⟨i e, rfl⟩⟩
    --> e : ℝ;  x : Fin N → Space  ⊢ ‖b (e • x) * f x‖ ≤ C * ‖f x‖
    rw [norm_mul]; gcongr; /-> ⊢ ‖b (e • x)‖ ≤ C -/ exact hC _
  let f (e : ℝ) (x) := B (e • x) * ψ x
  have fs (e) : ContDiff ℝ (⊤ : ℕ∞) (f e) := (Bs.comp (contDiff_const_smul e)).mul sm
  have f0 : f 0 = ψ := by simp [f, B0]
  have Bk := Bs.continuous
  --> Bk : Continuous B
  have sqr {F : (Fin N → Space) → ℝ} (hF : Integrable F) := base (b := fun x => B x * B x) (by fun_prop) Bc.mul_left hF
  --> sqr : ∀ {F : (Fin N → Space) → ℝ}, Integrable F volume → Cv fun e x => B (e • x) * B (e • x) * F x
  have K (a k) : Cv fun e x => fderiv ℝ (f e) x (Pi.single a (ek k)) ^ 2 := by
    have h2 := h2 a k
    --> h2 : Integrable (fun x => (fderiv ℝ ψ x) (Pi.single a (ek k)) ^ 2) volume
    generalize (Pi.single a (ek k) : Fin N → Space) = w at *
    --> w : Fin N → Space;  h2 : Integrable (fun x => (fderiv ℝ ψ x) w ^ 2) volume
    --> ⊢ Cv fun e x => (fderiv ℝ (f e) x) w ^ 2
    have d1 := Bs.continuous_fderiv (by simp); have d2 := sm.continuous_fderiv (by simp); have d3 := sm.continuous
    --> d1 : Continuous (fderiv ℝ B);  d2 : Continuous (fderiv ℝ ψ);  d3 : Continuous ψ
    obtain ⟨g1, c1, i1⟩ := sqr h2
    --> g1 : ℝ → ℝ;  c1 : Continuous g1
    --> i1 : ∀ (e : ℝ), HasInt volume ((fun e x => B (e • x) * B (e • x) * (fun x => (fderiv ℝ ψ x) w ^ 2) x) e) (g1 e)
    obtain ⟨g2, c2, i2⟩ := base (b := fun x => fderiv ℝ B x w * B x) (f := fun x => ψ x * fderiv ℝ ψ x w) (by fun_prop) (cs_mul Bc)
      ((h1.1.add h2).mono' (Continuous.aestronglyMeasurable (by fun_prop)) (.of_forall fun x => nmul_le _ _))
    --> g2 : ℝ → ℝ;  c2 : Continuous g2
    --> i2 : ∀ (e : ℝ), HasInt volume ((fun e x => (fderiv ℝ B (e • x)) w * B (e • x) * (ψ x * (fderiv ℝ ψ x) w)) e) (g2 e)
    obtain ⟨g3, c3, i3⟩ := base (b := fun x => fderiv ℝ B x w * fderiv ℝ B x w) (by fun_prop) (cs_mul (Bc.fderiv_apply ℝ w)) h1.1
    --> g3 : ℝ → ℝ;  c3 : Continuous g3
    --> i3 : ∀ (e : ℝ), HasInt volume ((fun e x => (fderiv ℝ B (e • x)) w * (fderiv ℝ B (e • x)) w * ψ x ^ 2) e) (g3 e)
    refine ⟨fun e => g1 e + 2 * e * g2 e + e ^ 2 * g3 e, by fun_prop, fun e => (((i1 e).add ((i2 e).cmul _)).add ((i3 e).cmul _)).congr (fun x => ?_) rfl⟩
    --> e : ℝ;  x : Fin N → Space
    --> ⊢ (fun e x => (fderiv ℝ (f e) x) w ^ 2) e x = (fun e x => B (e • x) * B (e • x) * (fun x => (fderiv ℝ ψ x) w ^ 2) x) e x + 2 * e * (fun e x => (fderiv ℝ B (e • x)) w * B (e • x) * (ψ x * (fderiv ℝ ψ x) w)) e x + e ^ 2 * (fun e x => (fderiv ℝ B (e • x)) w * (fderiv ℝ B (e • x)) w * ψ x ^ 2) e x
    have : HasFDerivAt (f e) _ x := (((Bs.differentiable (by simp) _).hasFDerivAt.comp x ((hasFDerivAt_id x).fun_const_smul e)).fun_mul (sm.differentiable (by simp) x).hasFDerivAt)
    --> this : HasFDerivAt (f e) ((B ∘ fun i => e • id i) x • fderiv ℝ ψ x + ψ x • fderiv ℝ B (e • id x) ∘SL (e • ContinuousLinearMap.id ℝ (Fin N → Space))) x
    simp [this.fderiv]; /-> ⊢ (B (e • x) * (fderiv ℝ ψ x) w + ψ x * (e * (fderiv ℝ B (e • x)) w)) ^ 2 = B (e • x) * B (e • x) * (fderiv ℝ ψ x) w ^ 2 + 2 * e * ((fderiv ℝ B (e • x)) w * B (e • x) * (ψ x * (fderiv ℝ ψ x) w)) + e ^ 2 * (… * ψ x ^ 2) -/ ring
  choose gk ck ik using K
  --> gk : Fin N → Fin 3 → ℝ → ℝ;  ck : ∀ (a : Fin N) (k : Fin 3), Continuous (gk a k)
  --> ik : ∀ (a : Fin N) (k : Fin 3) (e : ℝ), HasInt volume ((fun e x => (fderiv ℝ (f e) x) (Pi.single a (ek k)) ^ 2) e) (gk a k e)
  obtain ⟨gn, cn, iN⟩ := sqr h1.1
  --> gn : ℝ → ℝ;  cn : Continuous gn
  --> iN : ∀ (e : ℝ), HasInt volume ((fun e x => B (e • x) * B (e • x) * (fun x => ψ x ^ 2) x) e) (gn e)
  obtain ⟨gv, cv, iv⟩ := sqr h4.1
  --> gv : ℝ → ℝ;  cv : Continuous gv
  --> iv : ∀ (e : ℝ), HasInt volume ((fun e x => B (e • x) * B (e • x) * (fun x => (molecule N up nuc).potential x * ψ x ^ 2) x) e) (gv e)
  have IN (e) : HasInt volume (fun x => f e x ^ 2) (gn e) := (iN e).congr (fun x => by simp only [f]; ring) rfl
  have IE (e) : HasInt volume (fun x => kinetic (fun _ => 1) (f e) x + (molecule N up nuc).potential x * f e x ^ 2) (∑ a, ∑ k, 2⁻¹ * gk a k e + gv e) :=
    ((HasInt.sum univ fun a _ => HasInt.sum univ fun k _ => (ik a k e).cmul 2⁻¹).add (iv e)).congr (fun x => by
      --> e : ℝ;  x : Fin N → Space
      --> ⊢ kinetic (fun x => 1) (f e) x + (molecule N up nuc).potential x * f e x ^ 2 = ∑ i, ∑ i_1, 2⁻¹ * (fun e x => (fderiv ℝ (f e) x) (Pi.single i (ek i_1)) ^ 2) e x + (fun e x => B (e • x) * B (e • x) * (fun x => (molecule N up nuc).potential x * ψ x ^ 2) x) e x
      congr 1
      --> ⊢ kinetic (fun x => 1) (f e) x = …
      · simp [kinetic, ek, div_eq_inv_mul]
      --> ⊢ (molecule N up nuc).potential x * f e x ^ 2 = (fun e x => B (e • x) * B (e • x) * (fun x => (molecule N up nuc).potential x * ψ x ^ 2) x) e x
      · simp only [f]; ring) rfl
  --> IE : ∀ (e : ℝ), HasInt volume (fun x => kinetic (fun x => 1) (f e) x + (molecule N up nuc).potential x * f e x ^ 2) (∑ a, ∑ k, 2⁻¹ * gk a k e + gv e)
  have n0 : gn 0 = c := by rw [← (IN 0).2, f0, h1.2]
  rw [← n0, ← (h3.add h4).2, ← f0, (IE 0).2]
  --> ⊢ E * gn 0 ≤ ∑ a, ∑ k, 2⁻¹ * gk a k 0 + gv 0
  refine le_of_tendsto_of_tendsto (b := 𝓝[≠] (0 : ℝ)) (f := fun e => E * gn e) (g := fun e => ∑ a, ∑ k, 2⁻¹ * gk a k e + gv e)
    (Continuous.continuousWithinAt (by fun_prop)) (Continuous.continuousWithinAt (by fun_prop)) ?_
  --> ⊢ (fun e => E * gn e) ≤ᶠ[𝓝[≠] 0] fun e => ∑ a, ∑ k, 2⁻¹ * gk a k e + gv e
  filter_upwards [self_mem_nhdsWithin, nhdsWithin_le_nhds ((cn.tendsto 0).eventually_const_lt (n0 ▸ hc))] with e he (hp : 0 < gn e)
  --> e : ℝ;  he : e ∈ {0}ᶜ;  hp : 0 < gn e  ⊢ E * gn e ≤ ∑ a, ∑ k, 2⁻¹ * gk a k e + gv e
  have hs : (√(gn e))⁻¹ ^ 2 = (gn e)⁻¹ := by rw [inv_pow, sq_sqrt hp.le]
  have := hE (fun x => (√(gn e))⁻¹ * f e x) ⟨contDiff_const.mul (fs e), ((Bc.comp_smul he).mul_right).mul_left, fun i j a b x => by
    --> i j : Fin N;  a : i ≠ j;  b : ↑i < up ↔ ↑j < up;  x : Fin N → Space
    --> ⊢ (fun x => (√(gn e))⁻¹ * f e x) (x ∘ ⇑(Equiv.swap i j)) = -(fun x => (√(gn e))⁻¹ * f e x) x
    have : B (e • x ∘ Equiv.swap i j) = B (e • x) := Bp (e • x) _
    simp only [f, pa i j a b, this]; ring, by simp only [mul_pow, hs, integral_const_mul, (IN e).2, inv_mul_cancel₀ hp.ne']⟩
  --> this : E ≤ (molecule N up nuc).energy fun x => (√(gn e))⁻¹ * f e x
  rw [mul_comm, ← le_inv_mul_iff₀ hp]
  --> ⊢ E ≤ (gn e)⁻¹ * (∑ a, ∑ k, 2⁻¹ * gk a k e + gv e)
  refine this.trans_eq (((IE e).cmul _).congr (fun x => ?_) rfl).2
  --> x : Fin N → Space
  --> ⊢ kinetic (molecule N up nuc).mass (fun x => (√(gn e))⁻¹ * f e x) x + (molecule N up nuc).potential x * (fun x => (√(gn e))⁻¹ * f e x) x ^ 2 = (gn e)⁻¹ * (kinetic (fun x => 1) (f e) x + (molecule N up nuc).potential x * f e x ^ 2)
  rw [mul_add, mul_pow, hs]; congr 1
  --> ⊢ kinetic (molecule N up nuc).mass (fun x => (√(gn e))⁻¹ * f e x) x = (gn e)⁻¹ * kinetic (fun x => 1) (f e) x
  · simp [kinetic, molecule, fderiv_const_mul ((fs e).differentiable (by simp) x), mul_pow, sq_sqrt hp.le, mul_sum, mul_div_assoc]
  --> ⊢ (molecule N up nuc).potential x * ((gn e)⁻¹ * f e x ^ 2) = (gn e)⁻¹ * ((molecule N up nuc).potential x * f e x ^ 2)
  · ring
end Sol
end

/-! ## The numerical facts, by name -/
theorem Facts.sz (hF : Facts) : (((Numerics.nV + Numerics.nP) ≤ Numerics.nF) ∧ (Numerics.nF ≤ Numerics.nN)) := hF.1
theorem Facts.pr (hF : Facts) : (((0 : ℝ) < Numerics.eta) ∧ (((0 : ℝ) < Numerics.kap) ∧ (((0 : ℝ) < Numerics.kap2) ∧ (((0 : ℝ) < Numerics.alp) ∧ ((0 : ℝ) ≤ Numerics.del2))))) := hF.2.1
theorem Facts.sx (hF : Facts) : (∀ k : ℕ, k < Numerics.nN → ((0 : ℝ) < (Numerics.sx k))) := hF.2.2.1
theorem Facts.cc (hF : Facts) : (∀ k : ℕ, k < Numerics.nN → ((0 : ℝ) ≤ (Numerics.cc k))) := hF.2.2.2.1
theorem Facts.atm (hF : Facts) : (∀ k : ℕ, k < Numerics.nV → ((Numerics.atm k) < (15 : ℕ))) := hF.2.2.2.2.1
theorem Facts.tk (hF : Facts) : (∀ k : ℕ, k < (Numerics.nW + Numerics.nL) → (((0 : ℝ) < (Numerics.tk k)) ∧ ((0 : ℝ) ≤ (Numerics.om k)))) := hF.2.2.2.2.2.1
theorem Facts.ty (hF : Facts) : (∀ j : ℕ, j < Numerics.nY → ((0 : ℝ) ≤ (Numerics.ty j))) := hF.2.2.2.2.2.2.1
theorem Facts.nQ (hF : Facts) : ((0 : ℕ) < Numerics.nQ) := hF.2.2.2.2.2.2.2.1
theorem Facts.k1 (hF : Facts) : (((∑ k ∈ Finset.range (Numerics.nW + Numerics.nL), (Numerics.om k)) ≤ (100 : ℝ)) ∧ (((0 : ℝ) ≤ Numerics.del1) ∧ (((0 : ℝ) ≤ (Numerics.h1 (Numerics.grid Numerics.qa Numerics.nQ))) ∧ (∀ i : ℕ, i < Numerics.nQ → (((0 : ℝ) ≤ (Numerics.g1 (((Numerics.grid Numerics.qa i) + (Numerics.grid Numerics.qa (i + (1 : ℕ)))) / (2 : ℝ)) (Numerics.grid Numerics.qa i))) ∧ ((0 : ℝ) ≤ (Numerics.g1 (((Numerics.grid Numerics.qa i) + (Numerics.grid Numerics.qa (i + (1 : ℕ)))) / (2 : ℝ)) (Numerics.grid Numerics.qa (i + (1 : ℕ)))))))))) := hF.2.2.2.2.2.2.2.2.1
theorem Facts.k2 (hF : Facts) : (∀ a : ℕ, a < (15 : ℕ) → (((0 : ℝ) ≤ (∑ p ∈ Finset.range Numerics.nV, (if ((Numerics.atm p) = a) then (min (Numerics.vc p) ((Numerics.vc p) * (Real.exp ((-(Numerics.sx p)) * Numerics.qb)))) else (0 : ℝ)))) ∧ (((0 : ℝ) ≤ (Numerics.h2 a (Numerics.grid Numerics.qb Numerics.nQ))) ∧ (∀ i : ℕ, i < Numerics.nQ → (((0 : ℝ) ≤ (Numerics.g2 a (((Numerics.grid Numerics.qb i) + (Numerics.grid Numerics.qb (i + (1 : ℕ)))) / (2 : ℝ)) (Numerics.grid Numerics.qb i))) ∧ ((0 : ℝ) ≤ (Numerics.g2 a (((Numerics.grid Numerics.qb i) + (Numerics.grid Numerics.qb (i + (1 : ℕ)))) / (2 : ℝ)) (Numerics.grid Numerics.qb (i + (1 : ℕ)))))))))) := hF.2.2.2.2.2.2.2.2.2.1
theorem Facts.k3 (hF : Facts) : (((0 : ℝ) ≤ (Numerics.h3 (Numerics.grid Numerics.kap Numerics.nQ))) ∧ (∀ i : ℕ, i < Numerics.nQ → (((0 : ℝ) ≤ (Numerics.g3 (((Numerics.grid Numerics.kap i) + (Numerics.grid Numerics.kap (i + (1 : ℕ)))) / (2 : ℝ)) (Numerics.grid Numerics.kap i))) ∧ ((0 : ℝ) ≤ (Numerics.g3 (((Numerics.grid Numerics.kap i) + (Numerics.grid Numerics.kap (i + (1 : ℕ)))) / (2 : ℝ)) (Numerics.grid Numerics.kap (i + (1 : ℕ)))))))) := hF.2.2.2.2.2.2.2.2.2.2.1
theorem Facts.tree (hF : Facts) : (∀ w : ℕ, w < (2 : ℕ) → (((0 : ℕ) < (Numerics.nT w)) ∧ ((∀ k : ℕ, k < Numerics.nN → (∀ d : ℕ, d < (3 : ℕ) → ((((Numerics.blo w (0 : ℕ) d) + (500 : ℝ)) ≤ (Numerics.zz k d)) ∧ (((Numerics.zz k d) + (500 : ℝ)) ≤ (Numerics.bhi w (0 : ℕ) d))))) ∧ (((0 : ℝ) ≤ ((Numerics.c0 w) - (∑ k ∈ Finset.range Numerics.nN, ((|(Numerics.cf w k)|) * (Real.exp ((-(Numerics.sx k)) * (250000 : ℝ))))))) ∧ (∀ i : ℕ, i < (Numerics.nT w) → (if (i < (Numerics.bch w i)) then ((((Numerics.bch w i) + (1 : ℕ)) < (Numerics.nT w)) ∧ (∀ d : ℕ, d < (3 : ℕ) → (((Numerics.blo w (Numerics.bch w i) d) ≤ (Numerics.blo w i d)) ∧ (((Numerics.bhi w i d) ≤ (Numerics.bhi w ((Numerics.bch w i) + (1 : ℕ)) d)) ∧ (if (d = (Numerics.bax w i)) then ((Numerics.blo w ((Numerics.bch w i) + (1 : ℕ)) d) ≤ (Numerics.bhi w (Numerics.bch w i) d)) else (((Numerics.bhi w i d) ≤ (Numerics.bhi w (Numerics.bch w i) d)) ∧ ((Numerics.blo w ((Numerics.bch w i) + (1 : ℕ)) d) ≤ (Numerics.blo w i d)))))))) else ((Numerics.leaf w i) = (1 : ℕ)))))))) := hF.2.2.2.2.2.2.2.2.2.2.2.1
theorem Facts.la (hF : Facts) : (∀ l : ℕ, l < Numerics.nL → (((0 : ℝ) < (Numerics.la l)) ∧ ((0 : ℝ) < (Numerics.thl l)))) := hF.2.2.2.2.2.2.2.2.2.2.2.2.1
theorem Facts.key (hF : Facts) : (∀ g : ℕ, g < Numerics.nG → (((Numerics.lev g) < Numerics.nL) ∧ (∀ h : ℕ, h < g → ((Numerics.key h) ≠ (Numerics.key g))))) := hF.2.2.2.2.2.2.2.2.2.2.2.2.2.1
theorem Facts.rl (hF : Facts) : (∀ g : ℕ, g < Numerics.nG → (∀ m : ℕ, m < (max (Numerics.rr g) ((2 : ℕ) * (Numerics.mm g))) → ((Numerics.rl ((Numerics.ro g) + m)) = g))) := hF.2.2.2.2.2.2.2.2.2.2.2.2.2.2.1
theorem Facts.ix (hF : Facts) : (∀ g : ℕ, g < Numerics.nG → (∀ s : ℕ, s < (Numerics.ns g) → (((Numerics.ix g s) < Numerics.nN) ∧ (((Numerics.pos (Numerics.ix g s) g) = (s + (1 : ℕ))) ∧ ((Numerics.sg2 g) < ((2 : ℝ) * (Numerics.sx (Numerics.ix g s)))))))) := hF.2.2.2.2.2.2.2.2.2.2.2.2.2.2.2.1
theorem Facts.lam (hF : Facts) : (∀ k : ℕ, k < Numerics.nN → (∀ t : ℕ, t < (Numerics.cum k Numerics.nG) → (((Numerics.lam k t) < Numerics.nG) ∧ ((Numerics.cum k (Numerics.lam k t)) = t)))) := hF.2.2.2.2.2.2.2.2.2.2.2.2.2.2.2.2.1
theorem Facts.pos (hF : Facts) : (∀ k : ℕ, k < Numerics.nN → (∀ g : ℕ, g < Numerics.nG → (((Numerics.pos k g) = (0 : ℕ)) ∨ ((((Numerics.pos k g) - (1 : ℕ)) < (Numerics.ns g)) ∧ (((Numerics.ix g ((Numerics.pos k g) - (1 : ℕ))) = k) ∧ (((Numerics.cum k g) < (Numerics.cum k Numerics.nG)) ∧ ((Numerics.lam k (Numerics.cum k g)) = g))))))) := hF.2.2.2.2.2.2.2.2.2.2.2.2.2.2.2.2.2.1
theorem Facts.below (hF : Facts) : (∀ g : ℕ, g < Numerics.nG → ((Numerics.below g) = (1 : ℕ))) := hF.2.2.2.2.2.2.2.2.2.2.2.2.2.2.2.2.2.2.1
theorem Facts.sos (hF : Facts) : (∀ g : ℕ, g < Numerics.nG → (((0 : ℝ) ≤ (Numerics.cg g)) ∧ ((∀ p : ℕ, p < ((2 : ℕ) * (Numerics.mm g)) → ((0 : ℝ) ≤ (Numerics.bet g p))) ∧ ((Numerics.psd ((2 : ℕ) * (Numerics.mm g)) fun p q : ℕ => ((Numerics.Qs g p q) - ((Numerics.sgn g p) * (Numerics.sgn g q)))) ∧ (Numerics.psd ((2 : ℕ) * (Numerics.mm g)) fun p q : ℕ => (Numerics.Qt g p q)))))) := hF.2.2.2.2.2.2.2.2.2.2.2.2.2.2.2.2.2.2.2.1
theorem Facts.Wn (hF : Facts) : (∀ a : ℕ, a < Numerics.nM → ((Numerics.Wn a) ≤ Numerics.nN)) := hF.2.2.2.2.2.2.2.2.2.2.2.2.2.2.2.2.2.2.2.2.1
theorem Facts.cls (hF : Facts) : (∀ p : ℕ, p < Numerics.nP → (∀ q : ℕ, q < Numerics.nP → ((Numerics.cu (Numerics.cls p q)) = ((Numerics.sx (Numerics.nV + p)) + (Numerics.sx (Numerics.nV + q)))))) := hF.2.2.2.2.2.2.2.2.2.2.2.2.2.2.2.2.2.2.2.2.2.1
theorem Facts.del (hF : Facts) : (Numerics.psd Numerics.nP fun i j : ℕ => ((if (i = j) then ((1 : ℝ)) else (0 : ℝ)) - (Numerics.Del i j))) := hF.2.2.2.2.2.2.2.2.2.2.2.2.2.2.2.2.2.2.2.2.2.2.1
theorem Facts.low (hF : Facts) : ((-(241.9566 : ℝ)) ≤ (Numerics.ELow)) := hF.2.2.2.2.2.2.2.2.2.2.2.2.2.2.2.2.2.2.2.2.2.2.2.1
theorem Facts.hD (hF : Facts) : ((Numerics.hD * Numerics.hM) = (33554432 : ℕ)) := hF.2.2.2.2.2.2.2.2.2.2.2.2.2.2.2.2.2.2.2.2.2.2.2.2.1
theorem Facts.scale (hF : Facts) : ((∀ k : ℕ, k < Numerics.nE → ((0 : ℝ) < (Numerics.sig k))) ∧ ((∀ a : ℕ, a < Numerics.nM → ((0 : ℝ) < (Numerics.bal a))) ∧ (((0 : ℝ) < Numerics.sY) ∧ (((0 : ℝ) < Numerics.sH) ∧ (((0 : ℝ) < Numerics.sL) ∧ (((0 : ℝ) < Numerics.sU) ∧ ((((Nat.cast Numerics.nE : ℝ) * Numerics.e63) < Numerics.dG) ∧ ((((8 : ℕ) * Numerics.nE8) = Numerics.nE) ∧ (((8 : ℕ) * Numerics.nK8) = Numerics.nK))))))))) := hF.2.2.2.2.2.2.2.2.2.2.2.2.2.2.2.2.2.2.2.2.2.2.2.2.2.1
theorem Facts.Ln (hF : Facts) : (∀ a : ℕ, a < Numerics.nK → (∀ k : ℕ, k < Numerics.nE → ((|(Numerics.Ln a k)|) ≤ (0.99 : ℝ)))) := hF.2.2.2.2.2.2.2.2.2.2.2.2.2.2.2.2.2.2.2.2.2.2.2.2.2.2.1
theorem Facts.GY (hF : Facts) : (∀ i : ℕ, i < Numerics.nE → (∀ j : ℕ, j < (i + (1 : ℕ)) → (((|(Numerics.Gn i j)|) ≤ (0.99 : ℝ)) ∧ ((|(Numerics.Yn i j)|) ≤ (0.99 : ℝ))))) := hF.2.2.2.2.2.2.2.2.2.2.2.2.2.2.2.2.2.2.2.2.2.2.2.2.2.2.2.1
theorem Facts.Yi (hF : Facts) : (∀ k : ℕ, k < Numerics.nE → ((((8 : ℕ) * (Numerics.Y8 k)) ≤ Numerics.nE) ∧ ((∀ t : ℕ, t < (Numerics.Yc k Numerics.nE) → (((Numerics.Yi k t) < Numerics.nE) ∧ ((Numerics.Yc k (Numerics.Yi k t)) = t))) ∧ (∀ l : ℕ, l < Numerics.nE → (((Numerics.Yq k l) = (9223372036854775808 : ℕ)) ∨ (((Numerics.Yc k l) < (Numerics.Yc k Numerics.nE)) ∧ ((Numerics.Yi k (Numerics.Yc k l)) = l))))))) := hF.2.2.2.2.2.2.2.2.2.2.2.2.2.2.2.2.2.2.2.2.2.2.2.2.2.2.2.2.1
theorem Facts.Yb (hF : Facts) : (∀ k : ℕ, k < Numerics.nE → (∀ t : ℕ, t < Numerics.nE → ((Numerics.Yi k t) < Numerics.nE))) := hF.2.2.2.2.2.2.2.2.2.2.2.2.2.2.2.2.2.2.2.2.2.2.2.2.2.2.2.2.2.1
theorem Facts.HU (hF : Facts) : (∀ i : ℕ, i < Numerics.nE → ((∀ j : ℕ, j < Numerics.nE → (((33554432 : ℕ) ≤ (Numerics.Hq j i)) ∧ ((Numerics.Hq j i) ≤ (18446744073709551615 : ℕ)))) ∧ (∀ a : ℕ, a < Numerics.nK → ((|(Numerics.Un i a)|) ≤ (0.99 : ℝ))))) := hF.2.2.2.2.2.2.2.2.2.2.2.2.2.2.2.2.2.2.2.2.2.2.2.2.2.2.2.2.2.2.1
theorem Facts.rows (hF : Facts) : (∀ i : ℕ, i < Numerics.nE → (((∑ k ∈ Finset.range Numerics.nE, (|(Numerics.unq (Numerics.Gq i k))|)) ≤ Numerics.cG) ∧ (((∑ a ∈ Finset.range Numerics.nK, (|(Numerics.unq (Numerics.Uq i a))|)) ≤ Numerics.cU) ∧ ((∑ a ∈ Finset.range Numerics.nK, (|(Numerics.unq (Numerics.Um i a))|)) ≤ Numerics.cU)))) := hF.2.2.2.2.2.2.2.2.2.2.2.2.2.2.2.2.2.2.2.2.2.2.2.2.2.2.2.2.2.2.2.1
theorem Facts.main (hF : Facts) : (Numerics.psd Numerics.nE fun i j : ℕ => (if (j < (i + (1 : ℕ))) then ((Numerics.w2 i j) * ((Numerics.Mx i j) - (if (i = j) then ((Nat.cast Numerics.nE : ℝ) * Numerics.eM) else (0 : ℝ)))) else (0 : ℝ))) := hF.2.2.2.2.2.2.2.2.2.2.2.2.2.2.2.2.2.2.2.2.2.2.2.2.2.2.2.2.2.2.2.2.1
theorem Facts.us (hF : Facts) : ((∀ p : ℕ, p < Numerics.nU → ((0 : ℝ) < (Numerics.us p))) ∧ (∀ i : ℕ, i < (21 : ℕ) → ((0 : ℝ) < (Numerics.uN i)))) := hF.2.2.2.2.2.2.2.2.2.2.2.2.2.2.2.2.2.2.2.2.2.2.2.2.2.2.2.2.2.2.2.2.2.1
theorem Facts.up (hF : Facts) : ((Numerics.EUp) < (-(232.1932 : ℝ))) := hF.2.2.2.2.2.2.2.2.2.2.2.2.2.2.2.2.2.2.2.2.2.2.2.2.2.2.2.2.2.2.2.2.2.2.1

/-! ## Finite sums, and the molecule -/
noncomputable section
namespace Sol
open MeasureTheory Real Finset
open Numerics

lemma sc {ι : Type} {s : Finset ι} {f g : ι → ℝ} (h : ∀ i, f i = g i) : ∑ i ∈ s, f i = ∑ i ∈ s, g i := sum_congr rfl fun i _ => h i
macro "sring" : tactic => `(tactic| ((repeat ((with_reducible_and_instances apply sc); intro _)); ring1))

def bf (n m : ℕ) (A : ℕ → ℕ → ℝ) (x y : ℕ → ℝ) : ℝ := ∑ i ∈ range n, ∑ j ∈ range m, x i * A i j * y j
lemma rc {n : ℕ} {f g : ℕ → ℝ} (h : ∀ i < n, f i = g i) : ∑ i ∈ range n, f i = ∑ i ∈ range n, g i :=
  sum_congr rfl fun i hi => h i (mem_range.1 hi)
section
variable {n m : ℕ} {A B : ℕ → ℕ → ℝ} {x y : ℕ → ℝ}
lemma bf_congr (h : ∀ i < n, ∀ j < m, A i j = B i j) : bf n m A x y = bf n m B x y := rc fun i hi => rc fun j hj => by rw [h i hi j hj]
lemma bf_T (A : ℕ → ℕ → ℝ) : bf m n (fun i j => A j i) y x = bf n m A x y := by unfold bf; rw [sum_comm]; /-> ⊢ ∑ y_1 ∈ range n, ∑ x_1 ∈ range m, y x_1 * (fun i j => A j i) x_1 y_1 * x y_1 = ∑ i ∈ range n, ∑ j ∈ range m, x i * A i j * y j -/ sring
lemma bf_add : bf n m (fun i j => A i j + B i j) x y = bf n m A x y + bf n m B x y := by simp only [bf, ← sum_add_distrib]; sring
lemma bf_sub : bf n m (fun i j => A i j - B i j) x y = bf n m A x y - bf n m B x y := by simp only [bf, ← sum_sub_distrib]; sring
lemma bf_cmul (c : ℝ) : bf n m (fun i j => c * A i j) x y = c * bf n m A x y := by simp only [bf, mul_sum]; sring
lemma bf_scale (c : ℕ → ℝ) : bf n m (fun i j => c i * c j * A i j) x y = bf n m A (fun i => c i * x i) (fun i => c i * y i) := by unfold bf; /-> ⊢ ∑ i ∈ range n, ∑ j ∈ range m, x i * (fun i j => c i * c j * A i j) i j * y j = ∑ i ∈ range n, ∑ j ∈ range m, (fun i => c i * x i) i * A i j * (fun i => c i * y i) j -/ sring
lemma bf_diag (c : ℕ → ℝ) : bf n n (fun i j => if i = j then c i else 0) x x = ∑ i ∈ range n, c i * x i ^ 2 := rc fun i hi => by simp [hi]; ring
lemma bf_sum (k : ℕ) (A : ℕ → ℕ → ℕ → ℝ) : bf n m (fun i j => ∑ p ∈ range k, A p i j) x y = ∑ p ∈ range k, bf n m (A p) x y := by
  induction k with
  | zero => simp [bf]
  | succ k ih => simp only [sum_range_succ, bf_add, ih]
lemma bf_one (u v : ℕ → ℝ) : bf n m (fun i j => u i * v j) x y = (∑ i ∈ range n, u i * x i) * ∑ j ∈ range m, v j * y j := by
  rw [bf, sum_mul_sum]; sring
lemma bf_bf (r s : ℕ) (U V : ℕ → ℕ → ℝ) : bf n m (fun k l => bf r s A (fun a => U a k) (fun a => V a l)) x y =
    bf r s A (fun a => ∑ k ∈ range n, U a k * x k) (fun a => ∑ k ∈ range m, V a k * y k) := by
  simp only [bf.eq_1 r s, bf_sum, mul_comm _ (A _ _), mul_assoc, bf_cmul, bf_one]
lemma bf_bil (B : Sw →ₗ[ℝ] Sw →ₗ[ℝ] ℝ) (f g : ℕ → Sw) :
    bf n m (fun i j => B (f i) (g j)) x y = B (∑ i ∈ range n, x i • f i) (∑ j ∈ range m, y j • g j) := (bil_sum ..).symm
lemma bf_close {e : ℝ} (h : ∀ i < n, ∀ j < n, |A i j - B i j| ≤ e) (x) : bf n n A x x ≤ bf n n B x x + n * e * ∑ i ∈ range n, x i ^ 2 := by
  have : bf n n A x x ≤ ∑ i ∈ range n, ∑ j ∈ range n, (x i * B i j * x j + (e / 2 * x i ^ 2 + e / 2 * x j ^ 2)) :=
    sum_le_sum fun i hi => sum_le_sum fun j hj => by
      --> i : ℕ;  hi : i ∈ range n;  j : ℕ;  hj : j ∈ range n
      --> ⊢ x i * A i j * x j ≤ x i * B i j * x j + (e / 2 * x i ^ 2 + e / 2 * x j ^ 2)
      obtain ⟨a, b⟩ := abs_le.1 (h i (mem_range.1 hi) j (mem_range.1 hj))
      --> a : -e ≤ A i j - B i j;  b : A i j - B i j ≤ e
      nlinarith [mul_nonneg (sub_nonneg.2 a) (sq_nonneg (x i + x j)), mul_nonneg (sub_nonneg.2 b) (sq_nonneg (x i - x j))]
  refine this.trans_eq ?_
  --> ⊢ ∑ i ∈ range n, ∑ j ∈ range n, (x i * B i j * x j + (e / 2 * x i ^ 2 + e / 2 * x j ^ 2)) = …
  simp only [sum_add_distrib, ← mul_sum, sum_const, card_range, nsmul_eq_mul, bf]; /-> ⊢ ∑ x_1 ∈ range n, ∑ x_2 ∈ range n, x x_1 * B x_1 x_2 * x x_2 + (e / 2 * (↑n * ∑ i ∈ range n, x i ^ 2) + e / 2 * (↑n * ∑ i ∈ range n, x i ^ 2)) = ∑ x_1 ∈ range n, ∑ x_2 ∈ range n, x x_1 * B x_1 x_2 * x x_2 + ↑n * e * ∑ i ∈ range n, x i ^ 2 -/ ring
end

lemma tri2 (k : ℕ) (f : ℕ → ℝ) : ∑ l ∈ range (k + 1), w2 k l * f l = 2 * ∑ l ∈ range k, f l + f k := by
  rw [sum_range_succ, mul_sum]; congr 1
  --> ⊢ ∑ x ∈ range k, w2 k x * f x = ∑ i ∈ range k, 2 * f i
  · exact rc fun l hl => by rw [w2, if_neg hl.ne]
  --> ⊢ w2 k k * f k = f k
  · simp [w2]
lemma tri (n : ℕ) (f : ℕ → ℕ → ℝ) : ∑ i ∈ range n, ∑ j ∈ range n, f i j = ∑ i ∈ range n, ∑ j ∈ range (i + 1), w2 i j * ((f i j + f j i) / 2) := by
  induction n with
  --> ⊢ ∑ i ∈ range 0, ∑ j ∈ range 0, f i j = ∑ i ∈ range 0, ∑ j ∈ range (i + 1), w2 i j * ((f i j + f j i) / 2)
  | zero => simp
  | succ n ih =>
    --> ih : ∑ i ∈ range n, ∑ j ∈ range n, f i j = ∑ i ∈ range n, ∑ j ∈ range (i + 1), w2 i j * ((f i j + f j i) / 2)
    --> ⊢ ∑ i ∈ range (n + 1), ∑ j ∈ range (n + 1), f i j = ∑ i ∈ range (n + 1), …
    conv_rhs => rw [sum_range_succ, ← ih, tri2]
    --> ⊢ … = ∑ i ∈ range n, ∑ j ∈ range n, f i j + (2 * ∑ l ∈ range n, (f n l + f l n) / 2 + (f n n + f n n) / 2)
    simp only [sum_range_succ, sum_add_distrib, ← sum_div]; /-> ⊢ ∑ x ∈ range n, ∑ j ∈ range n, f x j + ∑ j ∈ range n, f n j + (∑ x ∈ range n, f x n + f n n) = ∑ x ∈ range n, ∑ j ∈ range n, f x j + (2 * ((∑ j ∈ range n, f n j + ∑ x ∈ range n, f x n) / 2) + (f n n + f n n) / 2) -/ ring
lemma tris (n : ℕ) (f : ℕ → ℕ → ℝ) (h : ∀ i < n, ∀ j < n, f i j = f j i) :
    ∑ i ∈ range n, ∑ j ∈ range n, f i j = ∑ i ∈ range n, ∑ j ∈ range (i + 1), w2 i j * f i j := by
  rw [tri]; /-> ⊢ ∑ i ∈ range n, ∑ j ∈ range (i + 1), w2 i j * ((f i j + f j i) / 2) = … -/ exact rc fun i hi => rc fun j hj => by rw [h i hi j (by omega)]; /-> i : ℕ;  hi : i < n;  j : ℕ;  hj : j < i + 1  ⊢ w2 i j * ((f j i + f j i) / 2) = w2 i j * f j i -/ ring
lemma bf_tri (n : ℕ) (A : ℕ → ℕ → ℝ) (h : ∀ i j, A i j = A j i) (x y : ℕ → ℝ) : bf n n A x y =
    (∑ i ∈ range n, x i * ∑ j ∈ range (i + 1), w2 i j * (A i j * y j) + ∑ i ∈ range n, y i * ∑ j ∈ range (i + 1), w2 i j * (A i j * x j)) / 2 := by
  rw [bf, tri]; simp only [mul_sum, ← sum_add_distrib, sum_div]
  --> ⊢ ∑ i ∈ range n, ∑ j ∈ range (i + 1), w2 i j * ((x i * A i j * y j + x j * A j i * y i) / 2) = ∑ x_1 ∈ range n, ∑ i ∈ range (x_1 + 1), (x x_1 * (w2 x_1 i * (A x_1 i * y i)) + y x_1 * (w2 x_1 i * (A x_1 i * x i))) / 2
  exact rc fun i _ => rc fun j _ => by rw [h i j]; /-> i : ℕ;  x✝¹ : i < n;  j : ℕ;  x✝ : j < i + 1  ⊢ w2 i j * ((x i * A j i * y j + x j * A j i * y i) / 2) = (x i * (w2 i j * (A j i * y j)) + y i * (w2 i j * (A j i * x j))) / 2 -/ ring
lemma sum_pre {m n : ℕ} (h : m ≤ n) (f : ℕ → ℝ) : ∑ k ∈ range n, (if k < m then f k else 0) = ∑ k ∈ range m, f k := by
  rw [← sum_filter]; congr 1; ext k; simp; omega

lemma vol_eq (a) : vol a = c32 a := rfl
lemma ovn_eq (a b d) : ovn a b d = ovl a b d := rfl
def Rp (a : ℕ) : Space := pt (Rn a)
def zp (k : ℕ) : Space := pt (zz k)
def gg (k : ℕ) : Sw := G (sx k) (zp k)
lemma dnn_eq (a b) : ‖Rp a - Rp b‖ ^ 2 = dnn a b := pt_pt _ _
lemma dd_eq (k l) : ‖zp k - zp l‖ ^ 2 = dd k l := pt_pt _ _
lemma dd_comm (k l) : dd k l = dd l k := by rw [← dd_eq, norm_sub_rev, dd_eq]
lemma S_comm (k l) : S k l = S l k := by simp only [S, ovn, dd_comm k, add_comm (sx k), mul_comm (sx k)]
lemma ip_gg (hF : Facts) {k l} (hk : k < nN) (hl : l < nN) : ip (gg k) (gg l) = S k l := by
  rw [gg, gg, ip_G (hF.sx k hk) (hF.sx l hl), dd_eq]; /-> ⊢ ovl (sx k) (sx l) (dd k l) = S k l -/ rfl
lemma Zc_nonneg (a) : 0 ≤ Zc a := Nat.cast_nonneg _
lemma Zc_sum : ∑ a ∈ range 15, Zc a = 42 := by norm_num [sum_range_succ, Zc]
def Vp : Sw := ∑ p ∈ range nV, vv p • gg p

lemma nuclei_eq : nuclei = (List.range 15).map fun a => (Zc a, Rp a) := by
  simp [nuclei, List.range_succ, Zc, Rp, pt, Rn]

lemma pot_eq (x : Fin 42 → Space) : (molecule 42 21 nuclei).potential x =
    (∑ i, ∑ j ∈ univ.erase i, 1 / ‖x i - x j‖) / 2 - ∑ i, ∑ a ∈ range 15, Zc a * (1 / ‖x i - Rp a‖) + Enn := by
  have ls (f : ℕ → ℝ) (n) : ((List.range n).map f).sum = ∑ i ∈ range n, f i := rfl
  have ap (m) (l : List (ℝ × Space)) : nuclearRepulsion (l ++ [m]) = nuclearRepulsion l + (l.map fun n => n.1 * m.1 / ‖n.2 - m.2‖).sum := by
    induction l with
    --> ⊢ nuclearRepulsion ([] ++ [m]) = nuclearRepulsion [] + (List.map (fun n => n.1 * m.1 / ‖n.2 - m.2‖) []).sum
    | nil => simp [nuclearRepulsion]
    --> a : ℝ × Space
    --> ih : nuclearRepulsion (l ++ [m]) = nuclearRepulsion l + (List.map (fun n => n.1 * m.1 / ‖n.2 - m.2‖) l).sum
    --> ⊢ nuclearRepulsion (a :: l ++ [m]) = nuclearRepulsion (a :: l) + (List.map (fun n => n.1 * m.1 / ‖n.2 - m.2‖) (a :: l)).sum
    | cons a l ih => simp [nuclearRepulsion, ih]; /-> ⊢ (List.map (fun m => a.1 * m.1 / ‖a.2 - m.2‖) l).sum + a.1 * m.1 / ‖a.2 - m.2‖ + (nuclearRepulsion l + (List.map (fun n => n.1 * m.1 / ‖n.2 - m.2‖) l).sum) = (List.map (fun m => a.1 * m.1 / ‖a.2 - m.2‖) l).sum + nuclearRepulsion l + (a.1 * m.1 / ‖a.2 - m.2‖ + (List.map (fun n => n.1 * m.1 / ‖n.2 - m.2‖) l).sum) -/ ring
  have nr (n) : nuclearRepulsion ((List.range n).map fun a => (Zc a, Rp a)) = ∑ a ∈ range n, ∑ b ∈ range a, Zc b * Zc a / √(dnn b a) := by
    induction n with
    --> ⊢ nuclearRepulsion (List.map (fun a => (Zc a, Rp a)) (List.range 0)) = ∑ a ∈ range 0, …
    | zero => rfl
    --> ih : nuclearRepulsion (List.map (fun a => (Zc a, Rp a)) (List.range n)) = ∑ a ∈ range n, ∑ b ∈ range a, Zc b * Zc a / √(dnn b a)
    --> ⊢ nuclearRepulsion (List.map (fun a => (Zc a, Rp a)) (List.range (n + 1))) = ∑ a ∈ range (n + 1), …
    | succ n ih => simp [List.range_succ, ap, ih, sum_range_succ, ls, ← dnn_eq]
  change coulomb nuclei x + nuclearRepulsion nuclei = _
  --> ⊢ coulomb nuclei x + nuclearRepulsion nuclei = …
  rw [nuclei_eq, nr, coulomb, sum_sub_distrib, Enn]
  --> ⊢ ∑ x_1, ∑ j < x_1, 1 / ‖x x_1 - x j‖ - ∑ x_1, (List.map (fun n => n.1 / ‖x x_1 - n.2‖) (List.map (fun a => (Zc a, Rp a)) (List.range 15))).sum + ∑ a ∈ range 15, ∑ b ∈ range a, Zc b * Zc a / √(dnn b a) = … + ∑ a ∈ range 15, ∑ b ∈ range a, Zc b * Zc a / √(dnn b a)
  refine congrArg₂ _ (congrArg₂ _ ?_ (sum_congr rfl fun i _ => ?_)) rfl
  --> ⊢ ∑ x_1, ∑ j < x_1, 1 / ‖x x_1 - x j‖ = (∑ i, ∑ j ∈ univ.erase i, 1 / ‖x i - x j‖) / 2
  · have (i : Fin 42) : ∑ j ∈ univ.erase i, 1 / ‖x i - x j‖ = ∑ j ∈ Iio i, 1 / ‖x i - x j‖ + ∑ j ∈ Ioi i, 1 / ‖x j - x i‖ := by
      simp only [norm_sub_rev _ (x i)]
      --> ⊢ ∑ j ∈ univ.erase i, 1 / ‖x i - x j‖ = ∑ j < i, 1 / ‖x i - x j‖ + ∑ x_1 > i, 1 / ‖x i - x x_1‖
      rw [← sum_union (by simp only [disjoint_left, mem_Iio, mem_Ioi]; intro a h; /-> a : Fin 42;  h : a < i  ⊢ ¬i < a -/ omega)]
      --> ⊢ ∑ j ∈ univ.erase i, 1 / ‖x i - x j‖ = ∑ x_1 ∈ Iio i ∪ Ioi i, 1 / ‖x i - x x_1‖
      exact sum_congr (by ext j; simp) fun _ _ => rfl
    simp only [this, sum_add_distrib]
    --> ⊢ ∑ x_1, ∑ j < x_1, 1 / ‖x x_1 - x j‖ = (∑ x_1, ∑ j < x_1, 1 / ‖x x_1 - x j‖ + ∑ x_1, ∑ j > x_1, 1 / ‖x j - x x_1‖) / 2
    rw [sum_comm' (s := univ) (t := fun i : Fin 42 => Ioi i) (t' := univ) (s' := fun j => Iio j) (by simp)]; /-> ⊢ ∑ x_1, ∑ j < x_1, 1 / ‖x x_1 - x j‖ = (∑ x_1, ∑ j < x_1, 1 / ‖x x_1 - x j‖ + ∑ y, ∑ x_1 < y, 1 / ‖x y - x x_1‖) / 2 -/ ring
  --> i : Fin 42;  x✝ : i ∈ univ  ⊢ (List.map (fun n => n.1 / ‖x i - n.2‖) …).sum = …
  · rw [List.map_map, ls]; /-> ⊢ ∑ i_1 ∈ range 15, ((fun n => n.1 / ‖x i - n.2‖) ∘ fun a => (Zc a, Rp a)) i_1 = … -/ exact rc fun a _ => by simp [div_eq_mul_inv]
end Sol
end

/-! ## The upper bound -/
noncomputable section
namespace Sol
open MeasureTheory Real Finset
open Numerics

def uzp (p : ℕ) : Space := pt (uz p)
def ug (p : ℕ) : Sw := G (us p) (uzp p)
def uf (c : ℕ → ℝ) : Sw := ∑ p ∈ range nU, c p • ug p
lemma ud_eq (p q) : ‖uzp p - uzp q‖ ^ 2 = ud p q := pt_pt _ _
def ERI (p q r s : ℕ) : ℝ := ∫ x : Space × Space, 1 / ‖x.1 - x.2‖ * (ug p x.1 * ug q x.1 * (ug r x.2 * ug s x.2)) ∂volume.prod volume

lemma bup_ok (c x : ℝ) : c * boys 0 x ≤ bup c x := by
  unfold bup; split_ifs with h
  --> h : x < 85  ⊢ c * boys 0 x ≤ btay c x
  · unfold btay; extract_lets n d e; split_ifs with k
    --> n : ℕ;  d e : ℝ;  k : e < 11e-3
    --> ⊢ c * boys 0 x ≤ c * (bT n 0 + d * (bT n 1 + d * (bT n 2 + d * (bT n 3 + d * bT n 4)))) + |c| * 17e-13
    · have t := boys_taylor (y := bY n) (by unfold bY; positivity) x (show e ≤ 1 by linarith)
      --> t : |boys 0 x - ∑ n_1 ∈ range 5, boys n_1 (bY n) / ↑n_1.factorial * (bY n - x) ^ n_1| ≤ |bY n - x| ^ 5 / 100
      have b : e ^ 5 / 100 ≤ 0.0000000000017 := by
        have := pow_le_pow_left₀ (abs_nonneg d) k.le 5; norm_num at this ⊢; /-> this : |d| ^ 5 ≤ 161051 / 1000000000000000  ⊢ e ^ 5 / 100 ≤ 17 / 10000000000000 -/ linarith
      have := (le_abs_self _).trans ((abs_mul c _).trans_le (mul_le_mul_of_nonneg_left (t.trans b) (abs_nonneg c)))
      --> this : c * (boys 0 x - ∑ n_1 ∈ range 5, boys n_1 (bY n) / ↑n_1.factorial * (bY n - x) ^ n_1) ≤ |c| * 17e-13
      simp only [sum_range_succ, sum_range_zero] at this
      --> this : c * (boys 0 x - (0 + boys 0 (bY n) / ↑(Nat.factorial 0) * (bY n - x) ^ 0 + boys 1 (bY n) / ↑(Nat.factorial 1) * (bY n - x) ^ 1 + boys 2 (bY n) / ↑(Nat.factorial 2) * (bY n - x) ^ 2 + boys 3 (bY n) / ↑(Nat.factorial 3) * (bY n - x) ^ 3 + boys 4 (bY n) / ↑(Nat.factorial 4) * (bY n - x) ^ 4)) ≤ |c| * 17e-13
      simp only [bT, d]; /-> ⊢ c * boys 0 x ≤ c * (boys 0 (bY n) / ↑(Nat.factorial 0) + (bY n - x) * (boys 1 (bY n) / ↑(Nat.factorial 1) + (bY n - x) * (boys 2 (bY n) / ↑(Nat.factorial 2) + (bY n - x) * (boys 3 (bY n) / ↑(Nat.factorial 3) + (bY n - x) * (boys 4 (bY n) / ↑(Nat.factorial 4)))))) + |c| * 17e-13 -/ linear_combination this
    --> n : ℕ;  d e : ℝ;  k : ¬e < 11e-3  ⊢ c * boys 0 x ≤ c * boys 0 x
    · rfl
  --> h : ¬x < 85  ⊢ c * boys 0 x ≤ c * (hpi * erf √x / √x)
  · rw [boys_erf (by linarith)]; /-> ⊢ c * (√π / 2 * erf √x / √x) ≤ c * (hpi * erf √x / √x) -/ rfl

section
variable (hF : Facts)
include hF
lemma ug_mul {p q} (hp : p < nU) (hq : q < nU) (x) :
    ug p x * ug q x = exp (-(us p * us q / (us p + us q)) * ud p q) * gs (us p + us q) (pt (uP p q)) x := by
  have a := hF.us.1 p hp; have b := hF.us.1 q hq
  --> a : 0 < us p;  b : 0 < us q
  rw [ug, ug, G_apply a, G_apply b, gs_mul (add_pos a b).ne', ud_eq]
  --> ⊢ … * gs (us p + us q) (mid (us p) (us q) (uzp p) (uzp q)) x = rexp (-(us p * us q / (us p + us q)) * ud p q) * gs (us p + us q) (pt (uP p q)) x
  congr 2; ext k; rw [mid_apply]; /-> k : Fin 3  ⊢ (us p * (uzp p).ofLp k + us q * (uzp q).ofLp k) / (us p + us q) = (pt (uP p q)).ofLp k -/ fin_cases k <;> rfl

lemma u_ortho {i j} (hi : i < 21) (hj : j < 21) : ip (uf (uC i)) (uf (uC j)) = if i = j then 1 else 0 := by
  have e1 (j i) : ∑ q ∈ range nU, uO j q * uSc i q = ip (uf (uO j)) (uf (uc i)) := by
    rw [uf, bil_left]; refine rc fun p hp => ?_
    --> p : ℕ;  hp : p < nU  ⊢ uO j p * uSc i p = uO j p * (ip (ug p)) (uf (uc i))
    rw [uf, bil_right, uSc]; congr 1; refine rc fun q hq => ?_
    --> q : ℕ;  hq : q < nU  ⊢ uc i q * uS p q = uc i q * (ip (ug p)) (ug q)
    rw [ug, ug, ip_G (hF.us.1 p hp) (hF.us.1 q hq), ud_eq]; /-> ⊢ uc i q * uS p q = uc i q * ovl (us p) (us q) (ud p q) -/ rfl
  have e2 (i) : uf (uO i) = uf (uc i) - ∑ j ∈ range i, (ip (uf (uO j)) (uf (uc i)) / uN j) • uf (uO j) := by
    simp only [← e1]; simp only [uf, smul_sum, smul_smul]
    --> ⊢ ∑ p ∈ range nU, uO i p • ug p = ∑ p ∈ range nU, uc i p • ug p - ∑ x ∈ range i, ∑ x_1 ∈ range nU, ((∑ q ∈ range nU, uO x q * uSc i q) / uN x * uO x x_1) • ug x_1
    rw [sum_comm, ← sum_sub_distrib]; refine sum_congr rfl fun p _ => ?_
    --> p : ℕ;  x✝ : p ∈ range nU
    --> ⊢ uO i p • ug p = uc i p • ug p - ∑ x ∈ range i, ((∑ q ∈ range nU, uO x q * uSc i q) / uN x * uO x p) • ug p
    rw [← sum_smul, ← sub_smul, uO.eq_1 i p]; /-> ⊢ (uc i p - ∑ j ∈ range i, ((∑ q ∈ range nU, uO j q * uSc i q) / ∑ q ∈ range nU, uO j q * uSc j q) * uO j p) • ug p = (uc i p - ∑ i_1 ∈ range i, (∑ q ∈ range nU, uO i_1 q * uSc i q) / uN i_1 * uO i_1 p) • ug p -/ rfl
  have key (i) : i < 21 → (∀ j < i, ip (uf (uO j)) (uf (uO i)) = 0) ∧ ip (uf (uO i)) (uf (uO i)) = uN i := by
    induction i using Nat.strong_induction_on with | _ i ih => ?_
    --> ih : ∀ m < i, m < 21 → (∀ j < m, (ip (uf (uO j))) (uf (uO m)) = 0) ∧ (ip (uf (uO m))) (uf (uO m)) = uN m
    intro hi
    --> hi : i < 21
    have a : ∀ j < i, ip (uf (uO j)) (uf (uO i)) = 0 := fun j hj => by
      --> hj✝ : j✝ < 21;  hj : j < i  ⊢ (ip (uf (uO j))) (uf (uO i)) = 0
      rw [e2 i, map_sub, bil_right, sum_eq_single_of_mem j (mem_range.2 hj), (ih j hj (by omega)).2, div_mul_cancel₀ _ (hF.us.2 j (by omega)).ne', sub_self]
      --> ⊢ ∀ b ∈ range i, b ≠ j → (ip (uf (uO b))) (uf (uc i)) / uN b * (ip (uf (uO j))) (uf (uO b)) = 0
      intro k hk ne; rw [mem_range] at hk
      --> k : ℕ;  hk : k < i;  ne : k ≠ j
      --> ⊢ (ip (uf (uO k))) (uf (uc i)) / uN k * (ip (uf (uO j))) (uf (uO k)) = 0
      rcases lt_or_gt_of_ne ne with h | h
      --> h : k < j
      · rw [ip_comm (uf (uO j)), (ih j hj (by omega)).1 k h, mul_zero]
      --> h : j < k
      · rw [(ih k hk (by omega)).1 j h, mul_zero]
    refine ⟨a, ?_⟩
    --> ⊢ (ip (uf (uO i))) (uf (uO i)) = uN i
    nth_rw 2 [e2 i]
    --> ⊢ (ip (uf (uO i))) (uf (uc i) - ∑ j ∈ range i, ((ip (uf (uO j))) (uf (uc i)) / uN j) • uf (uO j)) = uN i
    rw [map_sub, bil_right, sum_eq_zero fun j hj => by rw [ip_comm (uf (uO i)), a j (mem_range.1 hj), mul_zero], uN, e1, sub_zero]
  have e3 (i) : uf (uC i) = (1 / √(uN i)) • uf (uO i) := by simp only [uf, smul_sum, smul_smul, uC]
  simp only [e3, map_smul, LinearMap.smul_apply, smul_eq_mul]
  --> ⊢ 1 / √(uN j) * (1 / √(uN i) * (ip (uf (uO i))) (uf (uO j))) = if i = j then 1 else 0
  rcases lt_trichotomy i j with h | rfl | h
  --> h : i < j
  · simp [(key j hj).1 i h, h.ne]
  --> hj : i < 21  ⊢ 1 / √(uN i) * (1 / √(uN i) * (ip (uf (uO i))) (uf (uO i))) = if i = i then 1 else 0
  · have p := hF.us.2 i hi; have := sqrt_pos.2 p
    --> p : 0 < uN i;  this : 0 < √(uN i)
    rw [(key i hi).2, if_pos rfl]; field_simp; /-> ⊢ uN i = √(uN i) ^ 2 -/ rw [sq_sqrt p.le]
  --> h : j < i
  · rw [ip_comm]; /-> ⊢ 1 / √(uN j) * (1 / √(uN i) * (ip (uf (uO j))) (uf (uO i))) = if i = j then 1 else 0 -/ simp [(key i hi).1 j h, h.ne']

lemma eri_ok {p q r s} (hp : p < nU) (hq : q < nU) (hr : r < nU) (hs : s < nU) :
    HasInt (volume.prod volume) (fun x : Space × Space => 1 / ‖x.1 - x.2‖ * (ug p x.1 * ug q x.1 * (ug r x.2 * ug s x.2))) (ERI p q r s) ∧
    ∀ c t, c * ERI p q r s ≤ uS p q * (2 / √π) * uterm (uS r s * c) t (1 / √(uI p q)) p q r s := by
  have a := add_pos (hF.us.1 p hp) (hF.us.1 q hq); have b := add_pos (hF.us.1 r hr) (hF.us.1 s hs)
  --> a : 0 < us p + us q;  b : 0 < us r + us s
  have a' : 0 < uI p q := one_div_pos.2 a
  have b' : 0 < uI r s := one_div_pos.2 b
  have m : (us p + us q) * (us r + us s) / (us p + us q + (us r + us s)) = (uI p q + uI r s)⁻¹ := by
    unfold uI; field_simp; /-> ⊢ us r + us s + (us p + us q) = us p + us q + (us r + us s) -/ ring
  have H : HasInt (volume.prod volume) (fun x : Space × Space => 1 / ‖x.1 - x.2‖ * (ug p x.1 * ug q x.1 * (ug r x.2 * ug s x.2)))
      (uS p q * (2 / √π) * (uS r s / √(uI p q + uI r s) * boys 0 (‖pt (uP p q) - pt (uP r s)‖ ^ 2 / (uI p q + uI r s)))) :=
    ((coul2 a b (pt (uP p q)) (pt (uP r s))).cmul (exp (-(us p * us q / (us p + us q)) * ud p q) * exp (-(us r * us s / (us r + us s)) * ud r s))).congr
      (fun x => by rw [ug_mul hF hp hq, ug_mul hF hr hs]; ring) (by rw [m, sqrt_inv, inv_mul_eq_div]; simp only [uS, ovn_eq, ovl]; ring)
  refine ⟨⟨H.1, rfl⟩, fun c t => ?_⟩
  --> c t : ℝ
  have : 0 < uS p q := mul_pos (c32_pos a) (exp_pos _)
  rw [ERI, H.2, mul_left_comm]; refine mul_le_mul_of_nonneg_left ?_ (by positivity)
  --> ⊢ c * (uS r s / √(uI p q + uI r s) * boys 0 (‖pt (uP p q) - pt (uP r s)‖ ^ 2 / (uI p q + uI r s))) ≤ …
  rw [← mul_assoc, ← mul_div_assoc, mul_comm c]; generalize uS r s * c = c
  --> ⊢ c / √(uI p q + uI r s) * … ≤ uterm c t (1 / √(uI p q)) p q r s
  simp only [uterm, eri]; split_ifs
  --> h✝ : |c| < t
  --> ⊢ c / √(uI p q + uI r s) * boys 0 (‖pt (uP p q) - pt (uP r s)‖ ^ 2 / (uI p q + uI r s)) ≤ |c| * (1 / √(uI p q))
  · obtain ⟨b0, b1⟩ := boys_range (x := ‖pt (uP p q) - pt (uP r s)‖ ^ 2 / (uI p q + uI r s)) (by positivity)
    --> b0 : 0 ≤ boys 0 (‖pt (uP p q) - pt (uP r s)‖ ^ 2 / (uI p q + uI r s))
    --> b1 : boys 0 (‖pt (uP p q) - pt (uP r s)‖ ^ 2 / (uI p q + uI r s)) ≤ 1
    calc _ ≤ |c| / √(uI p q) * 1 := by gcongr; /-> ⊢ c ≤ |c| -/ exacts [le_abs_self c, by linarith]
      _ = _ := by ring
  --> h✝ : ¬|c| < t
  --> ⊢ … ≤ bup (c / √(uI p q + uI r s)) (((uP p q 0 - uP r s 0) * (uP p q 0 - uP r s 0) + (uP p q 1 - uP r s 1) * (uP p q 1 - uP r s 1) + (uP p q 2 - uP r s 2) * (uP p q 2 - uP r s 2)) / (uI p q + uI r s))
  · simp only [pt_pt, ← sq]; /-> ⊢ c / √(uI p q + uI r s) * boys 0 (((uP p q 0 - uP r s 0) ^ 2 + (uP p q 1 - uP r s 1) ^ 2 + (uP p q 2 - uP r s 2) ^ 2) / (uI p q + uI r s)) ≤ bup (c / √(uI p q + uI r s)) (((uP p q 0 - uP r s 0) ^ 2 + (uP p q 1 - uP r s 1) ^ 2 + (uP p q 2 - uP r s 2) ^ 2) / (uI p q + uI r s)) -/ exact bup_ok _ _

lemma e2_le : bf nU nU (fun p q => ∑ r ∈ range nU, ∑ s ∈ range nU, (2 * (uD p q * uD r s) - uD p s * uD q r) * ERI p q r s) 1 1 ≤
    (∑ p ∈ range nU, ∑ q ∈ range (p + 1), uW p q * urow p q) / √π := by
  have s1 (p q r s) : ERI q p r s = ERI p q r s := by simp only [ERI, mul_comm (ug q _) (ug p _)]
  have s2 (p q r s) : ERI p q s r = ERI p q r s := by simp only [ERI, mul_comm (ug s _) (ug r _)]
  have s3 (p q r s) : ERI r s p q = ERI p q r s := by
    rw [ERI, ← integral_prod_swap, ERI]; congr 1; ext x; simp only [Prod.swap]; rw [norm_sub_rev]; /-> x : Space × Space  ⊢ 1 / ‖x.1 - x.2‖ * ((ug r) x.2 * (ug s) x.2 * ((ug p) x.1 * (ug q) x.1)) = 1 / ‖x.1 - x.2‖ * ((ug p) x.1 * (ug q) x.1 * ((ug r) x.2 * (ug s) x.2)) -/ ring
  have d (p q) : uD q p = uD p q := by simp only [uD, mul_comm]
  let T (p q r s) := w2 p q * (w2 r s * (4 * uD p q * uD r s - uD p s * uD q r - uD p r * uD q s) * ERI p q r s) / 2
  calc _ = ∑ p ∈ range nU, ∑ r ∈ range nU, ∑ q ∈ range (p + 1), ∑ s ∈ range (r + 1), T p q r s := by
        simp only [bf, Pi.one_apply, one_mul, mul_one]
        --> ⊢ ∑ x ∈ range nU, ∑ x_1 ∈ range nU, ∑ r ∈ range nU, ∑ s ∈ range nU, (2 * (uD x x_1 * uD r s) - uD x s * uD x_1 r) * ERI x x_1 r s = …
        rw [tri]; refine rc fun p _ => ?_
        --> p : ℕ;  x✝ : p < nU
        --> ⊢ ∑ j ∈ range (p + 1), w2 p j * ((∑ r ∈ range nU, ∑ s ∈ range nU, (2 * (uD p j * uD r s) - uD p s * uD j r) * ERI p j r s + ∑ r ∈ range nU, ∑ s ∈ range nU, (2 * (uD j p * uD r s) - uD j s * uD p r) * ERI j p r s) / 2) = …
        rw [sum_comm (s := range nU) (t := range (p + 1))]; refine rc fun q _ => ?_
        --> q : ℕ;  x✝ : q < p + 1
        --> ⊢ w2 p q * ((∑ r ∈ range nU, ∑ s ∈ range nU, (2 * (uD p q * uD r s) - uD p s * uD q r) * ERI p q r s + ∑ r ∈ range nU, ∑ s ∈ range nU, (2 * (uD q p * uD r s) - uD q s * uD p r) * ERI q p r s) / 2) = ∑ x ∈ range nU, ∑ s ∈ range (x + 1), T p q x s
        simp only [← sum_add_distrib]; rw [tri]; simp only [sum_div, mul_sum]
        --> ⊢ ∑ x ∈ range nU, ∑ i ∈ range (x + 1), w2 p q * (w2 x i * (((2 * (uD p q * uD x i) - uD p i * uD q x) * ERI p q x i + (2 * (uD q p * uD x i) - uD q i * uD p x) * ERI q p x i + ((2 * (uD p q * uD i x) - uD p x * uD q i) * ERI p q i x + (2 * (uD q p * uD i x) - uD q x * uD p i) * ERI q p i x)) / 2) / 2) = …
        refine rc fun r _ => rc fun s _ => ?_
        --> r : ℕ;  x✝¹ : r < nU;  s : ℕ;  x✝ : s < r + 1
        --> ⊢ w2 p q * (w2 r s * (((2 * (uD p q * uD r s) - uD p s * uD q r) * ERI p q r s + (2 * (uD q p * uD r s) - uD q s * uD p r) * ERI q p r s + ((2 * (uD p q * uD s r) - uD p r * uD q s) * ERI p q s r + (2 * (uD q p * uD s r) - uD q r * uD p s) * ERI q p s r)) / 2) / 2) = T p q r s
        rw [s1 p q, s1 p q, s2 p q r s, d p q, d r s]; simp only [T]; /-> ⊢ w2 p q * (w2 r s * ((… + (2 * (uD p q * uD r s) - uD q s * uD p r) * ERI p q r s + ((2 * (uD p q * uD r s) - uD p r * uD q s) * ERI p q r s + (2 * (uD p q * uD r s) - uD q r * uD p s) * ERI p q r s)) / 2) / 2) = w2 p q * (w2 r s * (4 * uD p q * uD r s - uD p s * uD q r - uD p r * uD q s) * ERI p q r s) / 2 -/ ring
    _ = ∑ p ∈ range nU, ∑ r ∈ range (p + 1), w2 p r * ∑ q ∈ range (p + 1), ∑ s ∈ range (r + 1), T p q r s :=
        tris _ _ fun p _ r _ => by
          --> p : ℕ;  x✝¹ : p < nU;  r : ℕ;  x✝ : r < nU
          --> ⊢ ∑ q ∈ range (p + 1), ∑ s ∈ range (r + 1), T p q r s = ∑ q ∈ range (r + 1), ∑ s ∈ range (p + 1), T r q p s
          rw [sum_comm]; refine rc fun s _ => rc fun q _ => ?_
          --> s : ℕ;  x✝¹ : s < r + 1;  q : ℕ;  x✝ : q < p + 1  ⊢ T p q r s = T r s p q
          simp only [T]; rw [s3 p q r s, d q r, d p s, d p r, d q s]; /-> ⊢ w2 p q * (w2 r s * (4 * uD p q * uD r s - uD p s * uD q r - uD p r * uD q s) * ERI p q r s) / 2 = w2 r s * (w2 p q * (4 * uD r s * uD p q - uD q r * uD p s - uD p r * uD q s) * ERI p q r s) / 2 -/ ring
    _ ≤ _ := by
        simp only [urow, mul_sum, sum_div]
        --> ⊢ ∑ x ∈ range nU, ∑ x_1 ∈ range (x + 1), ∑ x_2 ∈ range (x + 1), ∑ i ∈ range (x_1 + 1), w2 x x_1 * T x x_2 x_1 i ≤ ∑ x ∈ range nU, ∑ x_1 ∈ range (x + 1), ∑ x_2 ∈ range (x + 1), ∑ i ∈ range (x_2 + 1), uW x x_1 * (w2 x x_2 * uterm (uW x_2 i * (4 * uD x x_1 * uD x_2 i - uD x i * uD x_1 x_2 - uD x x_2 * uD x_1 i)) (par 11 / (uW x x_1 * (1 / √(uI x x_1)) + 1e-30)) (1 / √(uI x x_1)) x x_1 x_2 i) / √π
        refine sum_le_sum fun p hp => ?_
        --> p : ℕ;  hp : p ∈ range nU
        --> ⊢ ∑ x ∈ range (p + 1), ∑ x_1 ∈ range (p + 1), ∑ i ∈ range (x + 1), w2 p x * T p x_1 x i ≤ ∑ x ∈ range (p + 1), ∑ x_1 ∈ range (p + 1), ∑ i ∈ range (x_1 + 1), uW p x * (w2 p x_1 * uterm (uW x_1 i * (4 * uD p x * uD x_1 i - uD p i * uD x x_1 - uD p x_1 * uD x i)) (par 11 / (uW p x * (1 / √(uI p x)) + 1e-30)) (1 / √(uI p x)) p x x_1 i) / √π
        rw [sum_comm]; refine sum_le_sum fun q hq => sum_le_sum fun r hr => sum_le_sum fun s hs => ?_
        --> q : ℕ;  hq : q ∈ range (p + 1);  r : ℕ;  hr : r ∈ range (p + 1);  s : ℕ;  hs : s ∈ range (r + 1)
        --> ⊢ w2 p r * T p q r s ≤ uW p q * (w2 p r * uterm (uW r s * (4 * uD p q * uD r s - uD p s * uD q r - uD p r * uD q s)) (par 11 / (uW p q * (1 / √(uI p q)) + 1e-30)) (1 / √(uI p q)) p q r s) / √π
        rw [mem_range] at hp hq hr hs
        --> hp : p < nU;  hq : q < p + 1;  hr : r < p + 1;  hs : s < r + 1
        have w (p q) : 0 < w2 p q := by unfold w2; /-> ⊢ 0 < if q = p then 1 else 2 -/ split_ifs <;> simp
        generalize par 11 / _ = t
        --> t : ℝ  ⊢ w2 p r * T p q r s ≤ uW p q * (w2 p r * uterm … t (1 / √(uI p q)) p q r s) / √π
        have := mul_le_mul_of_nonneg_left ((eri_ok hF hp (q := q) (r := r) (s := s) (by omega) (by omega) (by omega)).2
          (w2 r s * (4 * uD p q * uD r s - uD p s * uD q r - uD p r * uD q s)) t) (half_pos (mul_pos (w p q) (w p r))).le
        --> this : w2 p q * w2 p r / 2 * (w2 r s * (4 * uD p q * uD r s - uD p s * uD q r - uD p r * uD q s) * ERI p q r s) ≤ w2 p q * w2 p r / 2 * (uS p q * (2 / √π) * uterm (uS r s * (w2 r s * (4 * uD p q * uD r s - uD p s * uD q r - uD p r * uD q s))) t (1 / √(uI p q)) p q r s)
        rw [← mul_assoc (uS r s), mul_comm (uS r s)] at this
        --> this : … ≤ w2 p q * w2 p r / 2 * (uS p q * (2 / √π) * uterm (w2 r s * uS r s * …) t (1 / √(uI p q)) p q r s)
        simp only [T, uW]; /-> ⊢ w2 p r * (w2 p q * (w2 r s * … * ERI p q r s) / 2) ≤ w2 p q * uS p q * (w2 p r * uterm (w2 r s * uS r s * (4 * uD p q * uD r s - uD p s * uD q r - uD p r * uD q s)) t (1 / √(uI p q)) p q r s) / √π -/ linear_combination this

theorem upper (E : ℝ) (hE : ∀ f, (molecule 42 21 nuclei).IsState f → E ≤ (molecule 42 21 nuclei).energy f) : E ≤ EUp := by
  have pr (a b : ℕ → ℝ) (x) : uf a x * uf b x = ∑ p ∈ range nU, ∑ q ∈ range nU, a p * b q * (ug p x * ug q x) := by
    simp only [uf, sum_ap, smul_ap, sum_mul_sum]; /-> ⊢ ∑ i ∈ range nU, ∑ j ∈ range nU, a i * (ug i) x * (b j * (ug j) x) = … -/ sring
  let v (i j : ℕ) := ∑ p ∈ range nU, ∑ q ∈ range nU, uC i p * uC j q * uV p q
  let t (i j k l : ℕ) := ∑ p ∈ range nU, ∑ q ∈ range nU, ∑ r ∈ range nU, ∑ s ∈ range nU, uC i p * uC j q * (uC k r * uC l s) * ERI p q r s
  obtain ⟨c, hc, i1, i2, i3, i4, i5⟩ := slater_energy (n := 40) (fun i => i.val < 21) (fun i => uf (uC (i.val % 21)))
    (fun i j h => by rw [u_ortho hF (by omega) (by omega)]; /-> i j : Fin (40 + 2);  h : ↑i < 21 ↔ ↑j < 21  ⊢ (if ↑i % 21 = ↑j % 21 then 1 else 0) = if i = j then 1 else 0 -/ exact if_congr (by omega) rfl rfl)
    (fun x => ∑ a ∈ range 15, Zc a * (1 / ‖x - Rp a‖)) (fun x y => 1 / ‖x - y‖) (fun i j => v (i.val % 21) (j.val % 21))
    (fun i j k l => t (i.val % 21) (j.val % 21) (k.val % 21) (l.val % 21))
    (fun i j => by
      --> i j : Fin (40 + 2)
      --> ⊢ HasInt volume (fun x => (∑ a ∈ range 15, Zc a * (1 / ‖x - Rp a‖)) * ((uf (uC (↑i % 21))) x * (uf (uC (↑j % 21))) x)) (v (↑i % 21) (↑j % 21))
      simp only [pr, mul_sum (range nU), mul_left_comm (∑ a ∈ range 15, _)]
      --> ⊢ HasInt volume (fun x => ∑ x_1 ∈ range nU, ∑ x_2 ∈ range nU, uC (↑i % 21) x_1 * uC (↑j % 21) x_2 * ((ug x_1) x * (… * (ug x_2) x))) (v (↑i % 21) (↑j % 21))
      simp only [v]
      --> ⊢ HasInt volume … (∑ p ∈ range nU, ∑ q ∈ range nU, uC (↑i % 21) p * uC (↑j % 21) q * uV p q)
      refine HasInt.sum (range nU) fun p hp => HasInt.sum (range nU) fun q hq => HasInt.cmul ?_ _
      --> p : ℕ;  hp : p ∈ range nU;  q : ℕ;  hq : q ∈ range nU
      --> ⊢ HasInt volume (fun x => (ug p) x * ((∑ a ∈ range 15, Zc a * (1 / ‖x - Rp a‖)) * (ug q) x)) (uV p q)
      rw [mem_range] at hp hq
      --> hp : p < nU;  hq : q < nU
      simp only [uV, sum_mul, mul_sum]
      --> ⊢ HasInt volume (fun x => ∑ i ∈ range 15, (ug p) x * (Zc i * (1 / ‖x - Rp i‖) * (ug q) x)) (∑ a ∈ range 15, Zc a * (rexp (-(us p * us q / (us p + us q)) * ud p q) * (2 * PI / (us p + us q) * boys 0 ((us p + us q) * ((Rn a 0 - uP p q 0) ^ 2 + (Rn a 1 - uP p q 1) ^ 2 + (Rn a 2 - uP p q 2) ^ 2)))))
      refine HasInt.sum (range 15) fun a _ => ?_
      --> a : ℕ;  x✝ : a ∈ range 15
      --> ⊢ HasInt volume (fun x => (ug p) x * (Zc a * (1 / ‖x - Rp a‖) * (ug q) x)) (Zc a * …)
      exact (((coul1 (add_pos (hF.us.1 p hp) (hF.us.1 q hq)) (pt (uP p q)) (Rp a)).cmul
        (exp (-(us p * us q / (us p + us q)) * ud p q))).cmul (Zc a)).congr (fun x => by linear_combination Zc a * (1 / ‖x - Rp a‖) * ug_mul hF hp hq x) (by rw [Rp, pt_pt]; /-> ⊢ Zc a * … = Zc a * (rexp (-(us p * us q / (us p + us q)) * ud p q) * (2 * π / (us p + us q) * boys 0 ((us p + us q) * ((Rn a 0 - uP p q 0) ^ 2 + (Rn a 1 - uP p q 1) ^ 2 + (Rn a 2 - uP p q 2) ^ 2)))) -/ rfl))
    (fun i j k l => by
      --> i j k l : Fin (40 + 2)
      --> ⊢ HasInt (volume.prod volume) (fun x => 1 / ‖x.1 - x.2‖ * ((uf (uC (↑i % 21))) x.1 * (uf (uC (↑j % 21))) x.1 * ((uf (uC (↑k % 21))) x.2 * (uf (uC (↑l % 21))) x.2))) (t (↑i % 21) (↑j % 21) (↑k % 21) (↑l % 21))
      refine (HasInt.sum _ fun p hp => .sum _ fun q hq => .sum _ fun r hr => .sum _ fun s hs =>
        (eri_ok hF (mem_range.1 hp) (mem_range.1 hq) (mem_range.1 hr) (mem_range.1 hs)).1.cmul
          (uC (i.val % 21) p * uC (j.val % 21) q * (uC (k.val % 21) r * uC (l.val % 21) s))).congr (fun x => ?_) rfl
      --> x : Space × Space
      --> ⊢ … = ∑ i_1 ∈ range nU, ∑ i_2 ∈ range nU, ∑ i_3 ∈ range nU, ∑ i_4 ∈ range nU, uC (↑i % 21) i_1 * uC (↑j % 21) i_2 * (uC (↑k % 21) i_3 * uC (↑l % 21) i_4) * (1 / ‖x.1 - x.2‖ * ((ug i_1) x.1 * (ug i_2) x.1 * ((ug i_3) x.2 * (ug i_4) x.2)))
      simp only [pr]; simp only [sum_mul]; simp only [mul_sum]; /-> ⊢ ∑ x_1 ∈ range nU, ∑ x_2 ∈ range nU, ∑ x_3 ∈ range nU, ∑ i_1 ∈ range nU, 1 / ‖x.1 - x.2‖ * (uC (↑i % 21) x_1 * uC (↑j % 21) x_2 * ((ug x_1) x.1 * (ug x_2) x.1) * (uC (↑k % 21) x_3 * uC (↑l % 21) i_1 * ((ug x_3) x.2 * (ug i_1) x.2))) = … -/ sring)
  --> c : ℝ;  hc : c > 0
  --> i1 : HasInt volume (fun x => slater (fun i => ↑i < 21) (fun i => uf (uC (↑i % 21))) x ^ 2) c
  --> i2 : ∀ (a : Fin (40 + 2)) (k : Fin 3), Integrable (fun x => (fderiv ℝ (slater (fun i => ↑i < 21) fun i => uf (uC (↑i % 21))) x) (Pi.single a (ek k)) ^ 2) volume
  --> i3 : HasInt volume (kinetic (fun x => 1) (slater (fun i => ↑i < 21) fun i => uf (uC (↑i % 21)))) (c * ∑ i, (kin (uf (uC (↑i % 21)))) (uf (uC (↑i % 21))))
  --> i4 : HasInt volume (fun x => (∑ a, ∑ a_1 ∈ range 15, Zc a_1 * (1 / ‖x a - Rp a_1‖)) * slater (fun i => ↑i < 21) (fun i => uf (uC (↑i % 21))) x ^ 2) (c * ∑ i, v (↑i % 21) (↑i % 21))
  --> i5 : HasInt volume (fun x => (∑ a, ∑ b ∈ univ.erase a, 1 / ‖x a - x b‖) * slater (fun i => ↑i < 21) (fun i => uf (uC (↑i % 21))) x ^ 2) (c * ∑ i, ∑ j, (t (↑i % 21) (↑i % 21) (↑j % 21) (↑j % 21) - if ↑i < 21 ↔ ↑j < 21 then t (↑i % 21) (↑j % 21) (↑j % 21) (↑i % 21) else 0))
  have := cutoff 21 nuclei E c _ _ _ (slater_smooth _ _) (fun i j a b x => slater_anti _ _ a b x) hc i1 i2 i3
    ((((i5.cmul 2⁻¹).sub i4).add (i1.cmul Enn)).congr (fun x => by rw [pot_eq]; ring) rfl) hE
  --> this : E * c ≤ c * ∑ i, (kin (uf (uC (↑i % 21)))) (uf (uC (↑i % 21))) + (2⁻¹ * (c * ∑ i, ∑ j, (t (↑i % 21) (↑i % 21) (↑j % 21) (↑j % 21) - if ↑i < 21 ↔ ↑j < 21 then t (↑i % 21) (↑j % 21) (↑j % 21) (↑i % 21) else 0)) - c * ∑ i, v (↑i % 21) (↑i % 21) + Enn * c)
  have sp (f : ℕ → ℝ) : ∑ i : Fin (40 + 2), f i.val = ∑ i ∈ range 21, (f i + f (21 + i)) := by
    rw [← sum_range, sum_add_distrib, ← sum_range_add]
  have sp1 (f : ℕ → ℝ) : ∑ i : Fin (40 + 2), f (i.val % 21) = 2 * ∑ i ∈ range 21, f i := by
    rw [sp fun i => f (i % 21), mul_sum]; /-> ⊢ ∑ i ∈ range 21, (f (i % 21) + f ((21 + i) % 21)) = ∑ i ∈ range 21, 2 * f i -/ exact rc fun i hi => by simp [Nat.mod_eq_of_lt hi]; /-> i : ℕ;  hi : i < 21  ⊢ f i + f i = 2 * f i -/ ring
  have sp2 : ∑ i : Fin (40 + 2), ∑ j : Fin (40 + 2), (t (i.val % 21) (i.val % 21) (j.val % 21) (j.val % 21) -
      if i.val < 21 ↔ j.val < 21 then t (i.val % 21) (j.val % 21) (j.val % 21) (i.val % 21) else 0) =
      2 * ∑ i ∈ range 21, ∑ j ∈ range 21, (2 * t i i j j - t i j j i) := by
    let F (i j : ℕ) := t (i % 21) (i % 21) (j % 21) (j % 21) - if i < 21 ↔ j < 21 then t (i % 21) (j % 21) (j % 21) (i % 21) else 0
    refine (sp fun i => ∑ j : Fin (40 + 2), F i j.val).trans ?_
    --> ⊢ ∑ i ∈ range 21, (∑ j, F i ↑j + ∑ j, F (21 + i) ↑j) = …
    simp only [sp (F _), ← sum_add_distrib, mul_sum]
    --> ⊢ ∑ x ∈ range 21, ∑ x_1 ∈ range 21, (F x x_1 + F x (21 + x_1) + (F (21 + x) x_1 + F (21 + x) (21 + x_1))) = ∑ x ∈ range 21, ∑ i ∈ range 21, 2 * (2 * t x x i i - t x i i x)
    exact rc fun i hi => rc fun j hj => by simp [F, Nat.mod_eq_of_lt hi, Nat.mod_eq_of_lt hj, hi, hj]; /-> i : ℕ;  hi : i < 21;  j : ℕ;  hj : j < 21  ⊢ t i i j j - t i j j i + t i i j j + (t i i j j + (t i i j j - t i j j i)) = 2 * (2 * t i i j j - t i j j i) -/ ring
  rw [sp1 fun i => kin (uf (uC i)) (uf (uC i)), sp1 fun i => v i i, sp2] at this
  --> this : E * c ≤ c * (2 * ∑ i ∈ range 21, (kin (uf (uC i))) (uf (uC i))) + (2⁻¹ * (c * (2 * ∑ i ∈ range 21, ∑ j ∈ range 21, (2 * t i i j j - t i j j i))) - c * (2 * ∑ i ∈ range 21, v i i) + Enn * c)
  have a1 : ∑ i ∈ range 21, kin (uf (uC i)) (uf (uC i)) - ∑ i ∈ range 21, v i i =
      ∑ p ∈ range nU, ∑ q ∈ range nU, uD p q * (kfac (us p) (us q) (ud p q) * uS p q - uV p q) := by
    simp only [uf, bil_sum, v, ← sum_sub_distrib, sum_comm (s := range 21) (t := range nU), uD, sum_mul]
    --> ⊢ ∑ x ∈ range nU, ∑ x_1 ∈ range nU, ∑ x_2 ∈ range 21, (uC x_2 x * (kin (ug x)) (ug x_1) * uC x_2 x_1 - uC x_2 x * uC x_2 x_1 * uV x x_1) = ∑ x ∈ range nU, ∑ q ∈ range nU, ∑ i ∈ range 21, uC i x * uC i q * (kfac (us x) (us q) (ud x q) * uS x q - uV x q)
    refine rc fun p hp => rc fun q hq => rc fun i _ => ?_
    --> p : ℕ;  hp : p < nU;  q : ℕ;  hq : q < nU;  i : ℕ;  x✝ : i < 21
    --> ⊢ uC i p * (kin (ug p)) (ug q) * uC i q - uC i p * uC i q * uV p q = uC i p * uC i q * (kfac (us p) (us q) (ud p q) * uS p q - uV p q)
    rw [ug, ug, kin_G (hF.us.1 p hp) (hF.us.1 q hq), ud_eq, kfac, uS, ovn_eq]; /-> ⊢ uC i p * (us p * us q / (us p + us q) * (3 - 2 * (us p * us q / (us p + us q)) * ud p q) * ovl (us p) (us q) (ud p q)) * uC i q - uC i p * uC i q * uV p q = uC i p * uC i q * (us p * us q / (us p + us q) * (3 - 2 * (us p * us q / (us p + us q)) * ud p q) * ovl (us p) (us q) (ud p q) - uV p q) -/ ring
  have a2 : ∑ i ∈ range 21, ∑ j ∈ range 21, (2 * t i i j j - t i j j i) ≤ _ := le_of_eq_of_le (by
    --> ⊢ ∑ i ∈ range 21, ∑ j ∈ range 21, (2 * t i i j j - t i j j i) = bf nU nU (fun p q => ∑ r ∈ range nU, ∑ s ∈ range nU, (2 * (uD p q * uD r s) - uD p s * uD q r) * ERI p q r s) 1 1
    simp only [bf, Pi.one_apply, one_mul, mul_one, uD, sum_mul_sum]
    --> ⊢ … = ∑ x ∈ range nU, ∑ x_1 ∈ range nU, ∑ x_2 ∈ range nU, ∑ x_3 ∈ range nU, (2 * ∑ i ∈ range 21, ∑ j ∈ range 21, uC i x * uC i x_1 * (uC j x_2 * uC j x_3) - ∑ i ∈ range 21, ∑ j ∈ range 21, uC i x * uC i x_3 * (uC j x_1 * uC j x_2)) * ERI x x_1 x_2 x_3
    simp only [t, mul_sum, ← sum_sub_distrib, sum_comm (s := range 21) (t := range nU), sum_mul]; sring) (e2_le hF)
  --> a2 : ∑ i ∈ range 21, ∑ j ∈ range 21, (2 * t i i j j - t i j j i) ≤ (∑ p ∈ range nU, ∑ q ∈ range (p + 1), uW p q * urow p q) / √π
  refine le_of_mul_le_mul_right (this.trans ?_) hc
  --> ⊢ c * (2 * ∑ i ∈ range 21, (kin (uf (uC i))) (uf (uC i))) + (2⁻¹ * (c * (2 * ∑ i ∈ range 21, ∑ j ∈ range 21, (2 * t i i j j - t i j j i))) - c * (2 * ∑ i ∈ range 21, v i i) + Enn * c) ≤ EUp * c
  rw [EUp, ← a1, PI]; /-> ⊢ … ≤ (Enn + 2 * (∑ i ∈ range 21, (kin (uf (uC i))) (uf (uC i)) - ∑ i ∈ range 21, v i i) + (∑ p ∈ range nU, ∑ q ∈ range (p + 1), uW p q * urow p q) / √π) * c -/ linarith [mul_le_mul_of_nonneg_left a2 hc.le]
end
end Sol
end

/-! ## A pointwise lower bound on the potential -/
noncomputable section
namespace Sol
open MeasureTheory Real Finset
open Numerics

def zgp (g : ℕ) : Space := pt (zg g)
lemma grid_pos {a : ℝ} (h : 0 < a) (i) : 0 < grid a i := by unfold grid; /-> ⊢ 0 < a * rexp (↑i / 200) -/ positivity
lemma grid_zero (a : ℝ) : grid a 0 = a := by simp [grid]
section
variable (hF : Facts)
include hF

lemma K1 {r : ℝ} (hr : 0 < r) : ∑ k ∈ range (nW + nL), om k * exp (-tk k * r ^ 2) - del1 ≤ 1 / r := by
  obtain ⟨a, b, c, d⟩ := hF.k1
  --> a : ∑ k ∈ range (nW + nL), om k ≤ 100;  b : 0 ≤ del1;  c : 0 ≤ h1 (grid qa nQ)
  --> d : ∀ i < nQ, 0 ≤ g1 ((grid qa i + grid qa (i + 1)) / 2) (grid qa i) ∧ 0 ≤ g1 ((grid qa i + grid qa (i + 1)) / 2) (grid qa (i + 1))
  rcases le_total r (1 / 100) with h | h
  --> h : r ≤ 1 / 100
  · have : 100 ≤ 1 / r := by rw [le_div_iff₀ hr]; /-> ⊢ 100 * r ≤ 1 -/ linarith
    have : ∑ k ∈ range (nW + nL), om k * exp (-tk k * r ^ 2) ≤ ∑ k ∈ range (nW + nL), om k := sum_le_sum fun k hk => by
      --> k : ℕ;  hk : k ∈ range (nW + nL)  ⊢ om k * rexp (-tk k * r ^ 2) ≤ om k
      obtain ⟨x, y⟩ := hF.tk k (mem_range.1 hk)
      --> x : 0 < tk k;  y : 0 ≤ om k
      exact mul_le_of_le_one_right y (exp_le_one_iff.2 (by nlinarith [sq_nonneg r]))
    linarith
  --> h : 1 / 100 ≤ r
  · have := (((Low.sum (nW + nL) fun k hk => Low.ex (-om k) (hF.tk k hk).1.le).add (Low.rt 1)).add (Low.const del1)).check
      (grid qa) nQ hF.nQ (grid_pos (by unfold qa; positivity)) c d (r ^ 2) (by rw [grid_zero, qa]; /-> ⊢ (1 / 100) ^ 2 ≤ r ^ 2 -/ gcongr)
    --> this : 0 ≤ ∑ j ∈ range (nW + nL), -om j * rexp (-tk j * r ^ 2) + 1 * (1 / √(r ^ 2)) + del1
    simp only [neg_mul (om _), sum_neg_distrib, sqrt_sq hr.le] at this; /-> this : 0 ≤ -∑ x ∈ range (nW + nL), om x * rexp (-tk x * r ^ 2) + 1 * (1 / r) + del1 -/ linarith

lemma K2 {a} (ha : a < 15) {r : ℝ} (hr : 0 < r) : 1 / r ≤ ∑ k ∈ range nW, om k * exp (-tk k * r ^ 2) +
    ∑ p ∈ range nV, (if atm p = a then vc p * exp (-sx p * r ^ 2) else 0) + eta * (1 / r ^ 2) + del2 := by
  obtain ⟨b, c, d⟩ := hF.k2 a ha
  --> b : 0 ≤ ∑ p ∈ range nV, if atm p = a then min (vc p) (vc p * rexp (-sx p * qb)) else 0
  --> c : 0 ≤ h2 a (grid qb nQ)
  --> d : ∀ i < nQ, 0 ≤ g2 a ((grid qb i + grid qb (i + 1)) / 2) (grid qb i) ∧ 0 ≤ g2 a ((grid qb i + grid qb (i + 1)) / 2) (grid qb (i + 1))
  obtain ⟨e0, -, -, -, d0⟩ := hF.pr
  --> e0 : 0 < eta;  d0 : 0 ≤ del2
  have sp (p) (hp : p < nV) := hF.sx p (by have := hF.sz; /-> p : ℕ;  hp : p < nV;  this : nV + nP ≤ nF ∧ nF ≤ nN  ⊢ p < nN -/ omega)
  --> sp : ∀ p < nV, 0 < sx p
  rcases le_total r eta with h | h
  --> h : r ≤ eta
  · have : 1 / r ≤ eta * (1 / r ^ 2) := by field_simp; /-> ⊢ r ≤ eta -/ exact h
    have : 0 ≤ ∑ k ∈ range nW, om k * exp (-tk k * r ^ 2) := sum_nonneg fun k hk =>
      mul_nonneg (hF.tk k (by have := mem_range.1 hk; omega)).2 (exp_pos _).le
    have : 0 ≤ ∑ p ∈ range nV, (if atm p = a then vc p * exp (-sx p * r ^ 2) else 0) := b.trans (sum_le_sum fun p hp => by
      --> p : ℕ;  hp : p ∈ range nV  ⊢ (if atm p = a then min (vc p) (vc p * rexp (-sx p * qb)) else 0) ≤ …
      have s := sp p (mem_range.1 hp)
      --> s : 0 < sx p
      split_ifs
      --> h✝ : atm p = a  ⊢ min (vc p) (vc p * rexp (-sx p * qb)) ≤ vc p * rexp (-sx p * r ^ 2)
      · rcases le_total 0 (vc p) with v | v
        --> v : 0 ≤ vc p
        · exact (min_le_right _ _).trans (mul_le_mul_of_nonneg_left (exp_le_exp.2 (mul_le_mul_of_nonpos_left (by rw [qb]; gcongr) (by linarith))) v)
        --> v : vc p ≤ 0
        · exact (min_le_left _ _).trans (le_mul_of_le_one_right v (exp_le_one_iff.2 (by nlinarith [sq_nonneg r])))
      --> h✝ : ¬atm p = a  ⊢ 0 ≤ 0
      · rfl)
    linarith
  --> h : eta ≤ r
  · have := (((((Low.sum nW fun k hk => Low.ex (om k) (hF.tk k (by omega)).1.le).add
      (Low.sum nV fun p hp => (Low.ex (vc p) (sp p hp).le).ite (atm p = a))).add (Low.rt (-1))).add (Low.inv eta)).add (Low.const del2)).check
      (grid qb) nQ hF.nQ (grid_pos (by unfold qb; positivity)) c d (r ^ 2) (by rw [grid_zero, qb]; /-> ⊢ eta ^ 2 ≤ r ^ 2 -/ gcongr)
    --> this : 0 ≤ (∑ j ∈ range nW, om j * rexp (-tk j * r ^ 2) + ∑ j ∈ range nV, if atm j = a then vc j * rexp (-sx j * r ^ 2) else 0) + -1 * (1 / √(r ^ 2)) + eta * (1 / r ^ 2) + del2
    simp only [sqrt_sq hr.le] at this; /-> this : 0 ≤ … + -1 * (1 / r) + eta * (1 / r ^ 2) + del2 -/ linarith

lemma onsager {k} (hk : k < nW) (x : Fin 42 → Space) :
    ∑ i, (∑ a ∈ range 15, Zc a * gs (tk k) (Rp a) (x i) + ∑ p ∈ range nV, vq k p * gs (sx p) (Rp (atm p)) (x i)) - (42 + eref k) / 2 ≤
    (∑ i, ∑ j ∈ univ.erase i, gs (tk k) (x j) (x i)) / 2 := by
  have t0 := (hF.tk k (by omega)).1
  --> t0 : 0 < tk k
  have t2 : 0 < 2 * tk k := by positivity
  have sp (p) (hp : p < nV) := hF.sx p (by have := hF.sz; omega)
  --> sp : ∀ p < nV, 0 < sx p
  have s0 (p) (hp : p < nV) : 0 < sq2 k p := by
    have := sp p hp; unfold sq2; split_ifs with h
    --> this : 0 < sx p;  h : sx p < 2 * tk k  ⊢ 0 < 2 * tk k * sx p / (2 * tk k - sx p)
    · have := sub_pos.2 h; /-> this : 0 < 2 * tk k - sx p -/ positivity
    --> this : 0 < sx p;  h : ¬sx p < 2 * tk k  ⊢ 0 < 1
    · simp
  have c0 := c32_pos (add_pos t2 t2)
  --> c0 : 0 < c32 (2 * tk k + 2 * tk k)
  have o (y z : Space) : ip (G (2 * tk k) y) (G (2 * tk k) z) = c32 (2 * tk k + 2 * tk k) * gs (tk k) z y := by
    rw [ip_G t2 t2, ovl, gs]; congr 4; field_simp; /-> ⊢ 2 = 1 + 1 -/ ring
  set X := ∑ i, G (2 * tk k) (x i) with hX
  set A := ∑ a ∈ range 15, Zc a • G (2 * tk k) (Rp a) with hA
  set B := ∑ p ∈ range nV, qq k p • G (sq2 k p) (Rp (atm p)) with hB
  have e1 : ip X X = c32 (2 * tk k + 2 * tk k) * (42 + ∑ i, ∑ j ∈ univ.erase i, gs (tk k) (x j) (x i)) := by
    rw [hX, map_sum ip, LinearMap.sum_apply]; simp only [map_sum, o, ← mul_sum]
    --> ⊢ c32 (2 * tk k + 2 * tk k) * ∑ i, ∑ i_1, gs (tk k) (x i_1) (x i) = …
    simp [gs]
  have e2 : ip X A + ip X B = c32 (2 * tk k + 2 * tk k) *
      ∑ i, (∑ a ∈ range 15, Zc a * gs (tk k) (Rp a) (x i) + ∑ p ∈ range nV, vq k p * gs (sx p) (Rp (atm p)) (x i)) := by
    rw [← map_add, hX, map_sum ip, LinearMap.sum_apply, mul_sum]; refine sum_congr rfl fun i _ => ?_
    --> i : Fin 42;  x✝ : i ∈ univ  ⊢ (ip (G (2 * tk k) (x i))) (A + B) = c32 (2 * tk k + 2 * tk k) * …
    rw [map_add, hA, hB, bil_right, bil_right, mul_add, mul_sum, mul_sum]
    --> ⊢ ∑ i_1 ∈ range 15, Zc i_1 * (ip (G (2 * tk k) (x i))) (G (2 * tk k) (Rp i_1)) + ∑ i_1 ∈ range nV, qq k i_1 * (ip (G (2 * tk k) (x i))) (G (sq2 k i_1) (Rp (atm i_1))) = ∑ i_1 ∈ range 15, c32 (2 * tk k + 2 * tk k) * (Zc i_1 * gs (tk k) (Rp i_1) (x i)) + ∑ i_1 ∈ range nV, c32 (2 * tk k + 2 * tk k) * (vq k i_1 * gs (sx i_1) (Rp (atm i_1)) (x i))
    refine congrArg₂ _ (rc fun a _ => by rw [o]; ring) (rc fun p hp => ?_)
    --> p : ℕ;  hp : p < nV
    --> ⊢ qq k p * (ip (G (2 * tk k) (x i))) (G (sq2 k p) (Rp (atm p))) = c32 (2 * tk k + 2 * tk k) * (vq k p * gs (sx p) (Rp (atm p)) (x i))
    rw [ip_G t2 (s0 p hp), ovl, vq, vol_eq, vol_eq]
    --> ⊢ qq k p * (c32 (2 * tk k + sq2 k p) * rexp (-(2 * tk k * sq2 k p / (2 * tk k + sq2 k p)) * ‖x i - Rp (atm p)‖ ^ 2)) = c32 (2 * tk k + 2 * tk k) * (qq k p * c32 (2 * tk k + sq2 k p) / c32 (2 * tk k + 2 * tk k) * gs (sx p) (Rp (atm p)) (x i))
    by_cases h : sx p < 2 * tk k
    --> h : sx p < 2 * tk k
    · have : 2 * tk k * sq2 k p / (2 * tk k + sq2 k p) = sx p := by
        have := sub_pos.2 h
        --> this : 0 < 2 * tk k - sx p
        rw [div_eq_iff (add_pos t2 (s0 p hp)).ne', sq2, if_pos h]; field_simp; /-> ⊢ 2 * tk k * sx p = sx p * (2 * tk k - sx p + sx p) -/ ring
      rw [this, gs]; generalize c32 (2 * tk k + 2 * tk k) = c at c0; /-> c : ℝ;  c0 : 0 < c  ⊢ qq k p * (c32 (2 * tk k + sq2 k p) * rexp (-sx p * ‖x i - Rp (atm p)‖ ^ 2)) = c * (qq k p * c32 (2 * tk k + sq2 k p) / c * rexp (-sx p * ‖x i - Rp (atm p)‖ ^ 2)) -/ field_simp
    --> h : ¬sx p < 2 * tk k
    · simp [qq, h]
  have e3 : ip A A + 2 * ip A B + ip B B = c32 (2 * tk k + 2 * tk k) * eref k := by
    rw [eref, vol_eq, mul_div_cancel₀ _ c0.ne', hA, hB, bil_sum, bil_sum, bil_sum]
    refine congrArg₂ _ (congrArg₂ _ ?_ (congrArg _ ?_)) ?_ <;> refine rc fun p hp => rc fun q hq => ?_ <;>
      rw [ip_G, dnn_eq, ovn_eq] <;> first | exact t2 | exact s0 _ ‹_›
  have := ip_nonneg (X - A - B)
  --> this : 0 ≤ (ip (X - A - B)) (X - A - B)
  simp only [map_sub, LinearMap.sub_apply, ip_comm A X, ip_comm B X, ip_comm B A] at this
  --> this : 0 ≤ (ip X) X - (ip X) A - (ip X) B - ((ip X) A - (ip A) A - (ip A) B) - ((ip X) B - (ip A) B - (ip B) B)
  refine le_of_mul_le_mul_left ?_ c0
  --> ⊢ c32 (2 * tk k + 2 * tk k) * (… - (42 + eref k) / 2) ≤ c32 (2 * tk k + 2 * tk k) * (… / 2)
  linarith

lemma levels (x y : Space) : ∑ g ∈ range nG, cg g * (gs (sg2 g) (zgp g) x * gs (sg2 g) (zgp g) y) ≤ ∑ l ∈ range nL, om (nW + l) * gs (tk (nW + l)) y x := by
  rw [← sum_fiberwise_of_maps_to (g := lev) (t := range nL) fun g hg => mem_range.2 (hF.key g (mem_range.1 hg)).1]
  --> ⊢ ∑ j ∈ range nL, ∑ i ∈ range nG with lev i = j, cg i * (gs (sg2 i) (zgp i) x * gs (sg2 i) (zgp i) y) ≤ …
  refine sum_le_sum fun l hl => ?_
  --> l : ℕ;  hl : l ∈ range nL  ⊢ ∑ i ∈ range nG with lev i = l, … ≤ om (nW + l) * gs (tk (nW + l)) y x
  rw [mem_range] at hl
  --> hl : l < nL
  obtain ⟨t0, o0⟩ := hF.tk (nW + l) (by omega)
  --> t0 : 0 < tk (nW + l);  o0 : 0 ≤ om (nW + l)
  obtain ⟨a0, h0⟩ := hF.la l hl
  --> a0 : 0 < la l;  h0 : 0 < thl l
  have T : _ ≤ thl l := theta3 (α := 2 * tk (nW + l) + 2 * tk (nW + l)) (by positivity) a0 ((range nG).filter (lev · = l)) key (fun i hi j hj e => by
    --> i : ℕ;  hi : i ∈ {x ∈ range nG | lev x = l};  j : ℕ;  hj : j ∈ {x ∈ range nG | lev x = l}
    --> e : key i % 2147483648 = key j % 2147483648  ⊢ i = j
    rw [mem_filter, mem_range] at hi hj; unfold lev at hi hj
    --> hi : i < nG ∧ key i / 2147483648 = l;  hj : j < nG ∧ key j / 2147483648 = l
    have a := (hF.key i hi.1).2 j; have b := (hF.key j hj.1).2 i
    --> a : j < i → key j ≠ key i;  b : i < j → key i ≠ key j
    omega) (mid (2 * tk (nW + l)) (2 * tk (nW + l)) x y)
  --> T : ∑ i ∈ range nG with lev i = l, gs (2 * tk (nW + l) + 2 * tk (nW + l)) (pt (lat (la l) (key i))) (mid (2 * tk (nW + l)) (2 * tk (nW + l)) x y) ≤ thl l
  refine le_of_eq_of_le ?_ ((mul_le_mul_of_nonneg_left T (mul_nonneg (div_nonneg o0 h0.le) (gs_pos (tk (nW + l)) y x).le)).trans_eq (by field_simp))
  --> ⊢ … = om (nW + l) / thl l * gs (tk (nW + l)) y x * ∑ i ∈ range nG with lev i = l, gs (2 * tk (nW + l) + 2 * tk (nW + l)) (pt (lat (la l) (key i))) (mid (2 * tk (nW + l)) (2 * tk (nW + l)) x y)
  rw [mul_sum]; refine sum_congr rfl fun g hg => ?_
  --> g : ℕ;  hg : g ∈ {x ∈ range nG | lev x = l}
  --> ⊢ cg g * (gs (sg2 g) (zgp g) x * gs (sg2 g) (zgp g) y) = … * gs (2 * tk (nW + l) + 2 * tk (nW + l)) (pt (lat (la l) (key g))) …
  obtain rfl := (mem_filter.1 hg).2
  --> hl : lev g < nL;  t0 : 0 < tk (nW + lev g);  o0 : 0 ≤ om (nW + lev g);  a0 : 0 < la (lev g)
  --> h0 : 0 < thl (lev g)
  --> T : ∑ i ∈ range nG with lev i = lev g, gs (2 * tk (nW + lev g) + 2 * tk (nW + lev g)) (pt (lat (la (lev g)) (key i))) (mid (2 * tk (nW + lev g)) (2 * tk (nW + lev g)) x y) ≤ thl (lev g)
  --> hg : g ∈ {x ∈ range nG | lev x = lev g}
  --> ⊢ … = om (nW + lev g) / thl (lev g) * gs (tk (nW + lev g)) y x * gs (2 * tk (nW + lev g) + 2 * tk (nW + lev g)) (pt (lat (la (lev g)) (key g))) (mid (2 * tk (nW + lev g)) (2 * tk (nW + lev g)) x y)
  rw [gs_comm _ _ x, gs_comm _ _ y, sg2, gs_mul (by positivity), gs_comm _ (mid ..), cg, mul_assoc (_ / _),
    show 2 * tk (nW + lev g) * (2 * tk (nW + lev g)) / (2 * tk (nW + lev g) + 2 * tk (nW + lev g)) = tk (nW + lev g) by field_simp; ring]
  --> ⊢ om (nW + lev g) / thl (lev g) * (rexp (-tk (nW + lev g) * ‖x - y‖ ^ 2) * gs … (zgp g) …) = om (nW + lev g) / thl (lev g) * (gs (tk (nW + lev g)) y x * gs (2 * tk (nW + lev g) + 2 * tk (nW + lev g)) (pt (lat (la (lev g)) (key g))) (mid (2 * tk (nW + lev g)) (2 * tk (nW + lev g)) x y))
  rfl

theorem pot_ge (x : Fin 42 → Space) (h1 : ∀ i j, i ≠ j → x i ≠ x j) (h2 : ∀ a i, x i ≠ Rp a) :
    E0 + ∑ i, Vp (x i) - ∑ a ∈ range 15, eta * Zc a * ∑ i, 1 / ‖x i - Rp a‖ ^ 2 +
      ∑ g ∈ range nG, cg g / 2 * ∑ i, ∑ j ∈ univ.erase i, gs (sg2 g) (zgp g) (x i) * gs (sg2 g) (zgp g) (x j) ≤ (molecule 42 21 nuclei).potential x := by
  have A : ∑ i, ∑ j ∈ univ.erase i, (∑ k ∈ range nW, om k * gs (tk k) (x j) (x i) +
      ∑ g ∈ range nG, cg g * (gs (sg2 g) (zgp g) (x i) * gs (sg2 g) (zgp g) (x j)) - del1) ≤ ∑ i, ∑ j ∈ univ.erase i, 1 / ‖x i - x j‖ :=
    sum_le_sum fun i _ => sum_le_sum fun j hj => by
      --> i : Fin 42;  x✝ : i ∈ univ;  j : Fin 42;  hj : j ∈ univ.erase i
      --> ⊢ ∑ k ∈ range nW, om k * gs (tk k) (x j) (x i) + ∑ g ∈ range nG, cg g * (gs (sg2 g) (zgp g) (x i) * gs (sg2 g) (zgp g) (x j)) - del1 ≤ 1 / ‖x i - x j‖
      have a := K1 hF (norm_sub_pos_iff.2 (h1 i j (ne_of_mem_erase hj).symm))
      --> a : ∑ k ∈ range (nW + nL), om k * rexp (-tk k * ‖x i - x j‖ ^ 2) - del1 ≤ 1 / ‖x i - x j‖
      have b := levels hF (x i) (x j)
      --> b : ∑ g ∈ range nG, cg g * (gs (sg2 g) (zgp g) (x i) * gs (sg2 g) (zgp g) (x j)) ≤ ∑ l ∈ range nL, om (nW + l) * gs (tk (nW + l)) (x j) (x i)
      rw [sum_range_add] at a; simp only [← gs.eq_1] at a; /-> a : ∑ x_1 ∈ range nW, om x_1 * gs (tk x_1) (x j) (x i) + ∑ x_1 ∈ range nL, om (nW + x_1) * gs (tk (nW + x_1)) (x j) (x i) - del1 ≤ 1 / ‖x i - x j‖ -/ linarith
  simp only [sum_sub_distrib, sum_add_distrib, sum_const, card_erase_of_mem (mem_univ _), card_univ, Fintype.card_fin, nsmul_eq_mul,
    sum_comm (s := (_ : Finset (Fin 42))) (t := range _), ← mul_sum] at A
  --> A : ∑ x_1 ∈ range nW, om x_1 * ∑ i, ∑ i_1 ∈ univ.erase i, gs (tk x_1) (x i_1) (x i) + ∑ x_1 ∈ range nG, cg x_1 * ∑ i, gs (sg2 x_1) (zgp x_1) (x i) * ∑ i ∈ univ.erase i, gs (sg2 x_1) (zgp x_1) (x i) - ↑42 * (↑(42 - 1) * del1) ≤ …
  have B := sum_le_sum fun k (hk : k ∈ range nW) => mul_le_mul_of_nonneg_left (onsager hF (mem_range.1 hk) x) (hF.tk k (by have := mem_range.1 hk; omega)).2
  --> B : ∑ i ∈ range nW, om i * (∑ i_1, (∑ a ∈ range 15, Zc a * gs (tk i) (Rp a) (x i_1) + ∑ p ∈ range nV, vq i p * gs (sx p) (Rp (atm p)) (x i_1)) - (42 + eref i) / 2) ≤ ∑ i ∈ range nW, om i * ((∑ i_1, ∑ j ∈ univ.erase i_1, gs (tk i) (x j) (x i_1)) / 2)
  simp only [mul_sub, sum_sub_distrib, ← mul_div_assoc, ← sum_div] at B
  --> B : ∑ x_1 ∈ range nW, om x_1 * ∑ i, (∑ a ∈ range 15, Zc a * gs (tk x_1) (Rp a) (x i) + ∑ p ∈ range nV, vq x_1 p * gs (sx p) (Rp (atm p)) (x i)) - (∑ i ∈ range nW, om i * (42 + eref i)) / 2 ≤ (∑ i ∈ range nW, om i * ∑ i_1, …) / 2
  have C (i : Fin 42) : ∑ a ∈ range 15, Zc a * (1 / ‖x i - Rp a‖) + Vp (x i) ≤
      ∑ k ∈ range nW, om k * (∑ a ∈ range 15, Zc a * gs (tk k) (Rp a) (x i) + ∑ p ∈ range nV, vq k p * gs (sx p) (Rp (atm p)) (x i)) +
      ∑ a ∈ range 15, eta * Zc a * (1 / ‖x i - Rp a‖ ^ 2) + 42 * del2 := by
    have a := sum_le_sum fun a (ha : a ∈ range 15) => mul_le_mul_of_nonneg_left (K2 hF (mem_range.1 ha) (norm_sub_pos_iff.2 (h2 a i))) (Zc_nonneg a)
    --> a : ∑ i_1 ∈ range 15, Zc i_1 * (1 / ‖x i - Rp i_1‖) ≤ ∑ i_1 ∈ range 15, Zc i_1 * ((∑ k ∈ range nW, om k * rexp (-tk k * ‖x i - Rp i_1‖ ^ 2) + ∑ p ∈ range nV, if atm p = i_1 then vc p * rexp (-sx p * ‖x i - Rp i_1‖ ^ 2) else 0) + eta * (1 / ‖x i - Rp i_1‖ ^ 2) + del2)
    simp only [← gs.eq_1, mul_add, sum_add_distrib, ← sum_mul, Zc_sum, mul_left_comm _ eta, ← mul_assoc eta] at a ⊢
    --> a : … ≤ (∑ x_1 ∈ range 15, Zc x_1 * ∑ x_2 ∈ range nW, om x_2 * gs (tk x_2) (Rp x_1) (x i) + ∑ x_1 ∈ range 15, Zc x_1 * ∑ x_2 ∈ range nV, if atm x_2 = x_1 then vc x_2 * gs (sx x_2) (Rp x_1) (x i) else 0) + ∑ x_1 ∈ range 15, eta * Zc x_1 * (1 / ‖x i - Rp x_1‖ ^ 2) + 42 * del2
    --> ⊢ … ≤ ∑ x_1 ∈ range nW, om x_1 * ∑ a ∈ range 15, Zc a * gs (tk x_1) (Rp a) (x i) + ∑ x_1 ∈ range nW, om x_1 * ∑ p ∈ range nV, vq x_1 p * gs (sx p) (Rp (atm p)) (x i) + … + 42 * del2
    have b : Vp (x i) = ∑ k ∈ range nW, om k * ∑ p ∈ range nV, vq k p * gs (sx p) (Rp (atm p)) (x i) -
        ∑ a ∈ range 15, Zc a * ∑ p ∈ range nV, (if atm p = a then vc p * gs (sx p) (Rp a) (x i) else 0) := by
      simp only [mul_sum, sum_comm (t := range nV), ← sum_sub_distrib, Vp, sum_ap, smul_ap]
      --> ⊢ ∑ x_1 ∈ range nV, vv x_1 * (gg x_1) (x i) = ∑ x_1 ∈ range nV, (∑ x_2 ∈ range nW, om x_2 * (vq x_2 x_1 * gs (sx x_1) (Rp (atm x_1)) (x i)) - ∑ x_2 ∈ range 15, Zc x_2 * if atm x_1 = x_2 then vc x_1 * gs (sx x_1) (Rp x_2) (x i) else 0)
      refine rc fun p hp => ?_
      --> p : ℕ;  hp : p < nV
      --> ⊢ vv p * (gg p) (x i) = ∑ x_1 ∈ range nW, om x_1 * (vq x_1 p * gs (sx p) (Rp (atm p)) (x i)) - ∑ x_1 ∈ range 15, Zc x_1 * if atm p = x_1 then vc p * gs (sx p) (Rp x_1) (x i) else 0
      have : zp p = Rp (atm p) := by simp only [zp, Rp, pt, zz, if_pos hp]
      rw [gg, G_apply (hF.sx p (by have := hF.sz; omega)), this, vv]
      --> ⊢ (∑ k ∈ range nW, om k * vq k p - Zc (atm p) * vc p) * gs (sx p) (Rp (atm p)) (x i) = …
      simp [hF.atm p hp, sub_mul, sum_mul, mul_assoc]
    have c : ∑ a ∈ range 15, Zc a * ∑ k ∈ range nW, om k * gs (tk k) (Rp a) (x i) = ∑ k ∈ range nW, om k * ∑ a ∈ range 15, Zc a * gs (tk k) (Rp a) (x i) := by
      simp only [mul_sum]; rw [sum_comm]; /-> ⊢ ∑ y ∈ range nW, ∑ x_1 ∈ range 15, Zc x_1 * (om y * gs (tk y) (Rp x_1) (x i)) = ∑ x_1 ∈ range nW, ∑ i_1 ∈ range 15, om x_1 * (Zc i_1 * gs (tk x_1) (Rp i_1) (x i)) -/ sring
    linarith
  have C' := sum_le_sum fun i (_ : i ∈ univ) => C i
  --> C' : ∑ i, (∑ a ∈ range 15, Zc a * (1 / ‖x i - Rp a‖) + Vp (x i)) ≤ ∑ i, (∑ k ∈ range nW, om k * (∑ a ∈ range 15, Zc a * gs (tk k) (Rp a) (x i) + ∑ p ∈ range nV, vq k p * gs (sx p) (Rp (atm p)) (x i)) + ∑ a ∈ range 15, eta * Zc a * (1 / ‖x i - Rp a‖ ^ 2) + 42 * del2)
  rw [sum_add_distrib, sum_add_distrib, sum_add_distrib, sum_comm (t := range nW), sum_comm (f := fun i a => eta * Zc a * _)] at C'
  --> C' : ∑ x_1, ∑ a ∈ range 15, Zc a * (1 / ‖x x_1 - Rp a‖) + ∑ x_1, Vp (x x_1) ≤ ∑ y ∈ range nW, ∑ x_1, om y * (∑ a ∈ range 15, Zc a * gs (tk y) (Rp a) (x x_1) + ∑ p ∈ range nV, vq y p * gs (sx p) (Rp (atm p)) (x x_1)) + ∑ y ∈ range 15, ∑ x_1, eta * Zc y * (1 / ‖x x_1 - Rp y‖ ^ 2) + ∑ x, 42 * del2
  simp only [← mul_sum, sum_const, card_univ, Fintype.card_fin, nsmul_eq_mul] at C'
  --> C' : … ≤ ∑ x_1 ∈ range nW, om x_1 * ∑ i, (∑ a ∈ range 15, Zc a * gs (tk x_1) (Rp a) (x i) + ∑ p ∈ range nV, vq x_1 p * gs (sx p) (Rp (atm p)) (x i)) + ∑ x_1 ∈ range 15, eta * Zc x_1 * ∑ i, 1 / ‖x i - Rp x_1‖ ^ 2 + 42 * (↑42 * del2)
  rw [pot_eq, E0]; simp only [div_mul_eq_mul_div (cg _), ← sum_div, ← mul_sum]
  --> ⊢ Enn - 861 * del1 - 1764 * del2 - (∑ k ∈ range nW, om k * (42 + eref k)) / 2 + ∑ i, Vp (x i) - … + (∑ i ∈ range nG, cg i * ∑ x_1, gs (sg2 i) (zgp i) (x x_1) * ∑ i_1 ∈ univ.erase x_1, gs (sg2 i) (zgp i) (x i_1)) / 2 ≤ (∑ i, ∑ j ∈ univ.erase i, 1 / ‖x i - x j‖) / 2 - ∑ i, ∑ a ∈ range 15, Zc a * (1 / ‖x i - Rp a‖) + Enn
  push_cast at A C'; /-> A : … - 42 * (41 * del1) ≤ …;  C' : … ≤ … + 42 * (42 * del2) -/ linarith
end
end Sol
end

/-! ## A one-body lower bound on the short-range repulsion -/
noncomputable section
namespace Sol
open MeasureTheory Real Finset
open Numerics

def ee (g m : ℕ) : Sw := ∑ s ∈ range (ns g), Et (ro g + m) s • gg (ix g s)
def Wv (a : ℕ) : Sw := ∑ k ∈ range (Wn a), Wc a k • gg k
def bs (g j : ℕ) : Sw := if j < rr g then ee g j else Wv (j - rr g)
def vs (g p : ℕ) : Sw := ∑ j ∈ range (rr g + nM), Vt (ro g + p) j • bs g j
lemma bs_lo {g j} (h : j < rr g) : bs g j = ee g j := if_pos h
lemma bs_hi (g a) : bs g (rr g + a) = Wv a := by simp [bs]
def two (Γ : Sw → Sw → ℝ) (g : ℕ) : ℝ :=
  2 * gpar 0 g * ∑ m ∈ range (rr g), Γ (ee g m) (ee g m) + -1 * ∑ m ∈ range (rr g), ∑ n ∈ range (rr g), ip (ee g m) (ee g n) * Γ (ee g m) (ee g n)
    + 2 * ∑ m ∈ range (rr g), ∑ p ∈ range (2 * mm g), sgn g p * (ip (ee g m) (vs g (bar g p)) * Γ (ee g m) (vs g p))
    + -1 * ∑ p ∈ range (2 * mm g), ∑ q ∈ range (2 * mm g), (Qs g p q + Qt g p q) * (ip (vs g (bar g p)) (vs g (bar g q)) * Γ (vs g p) (vs g q))
lemma lift_two (W : WF) (g) : W.Lift (fun f => two (fun u v => ip u f * ip v f) g) (two (fun u v => W.γ u v) g) := by
  simp only [two]
  refine .add (.add (.add (.cmul (.sum _ fun _ => ?_) _) (.cmul (.sum _ fun _ => .sum _ fun _ => .cmul ?_ _) _))
    (.cmul (.sum _ fun _ => .sum _ fun _ => .cmul (.cmul ?_ _) _) _)) (.cmul (.sum _ fun _ => .sum _ fun _ => .cmul (.cmul ?_ _) _) _) <;> exact W.lift_γ _ _
lemma bar_ok (g p) (h : p < 2 * mm g) : bar g p < 2 * mm g ∧ bar g (bar g p) = p := by unfold bar; /-> ⊢ (if p < mm g then p + mm g else p - mm g) < 2 * mm g ∧ (if (if p < mm g then p + mm g else p - mm g) < mm g then (if p < mm g then p + mm g else p - mm g) + mm g else (if p < mm g then p + mm g else p - mm g) - mm g) = p -/ split_ifs <;> omega

lemma int_ov3 {a b c : ℝ} (ha : c < 2 * a) (hb : c < 2 * b) (hc : 0 < c) (A B C : Space) :
    HasInt volume (fun x => gs a A x * gs b B x / gs c C x) (ov3 a b c (‖A - B‖ ^ 2) (‖A - C‖ ^ 2) (‖B - C‖ ^ 2)) := by
  have h : 0 < a + b - c := by linarith
  refine (HasInt.mulc ⟨gs_int h ((a + b - c)⁻¹ • (a • A + b • B - c • C)), int_gs h _⟩ _).congr (fun x => ?_) rfl
  --> x : Space
  --> ⊢ gs a A x * gs b B x / gs c C x = gs (a + b - c) ((a + b - c)⁻¹ • (a • A + b • B - c • C)) x * rexp ((c * (a * ‖A - C‖ ^ 2 + b * ‖B - C‖ ^ 2) - a * b * ‖A - B‖ ^ 2) / (a + b - c))
  simp only [gs, ← exp_add, ← exp_sub, dsq]; congr 1
  simp only [PiLp.smul_apply, PiLp.add_apply, PiLp.sub_apply, smul_eq_mul]; field_simp; ring

def spx (g : ℕ) (c : ℕ → ℝ) (k : ℕ) : ℝ := if pos k g = 0 then 0 else c (pos k g - 1)

section
variable (hF : Facts)
include hF
lemma two_le (W : WF) {g} (hg : g < nG) : two (fun u v => W.γ u v) g - gpar 0 g ^ 2 ≤
    mean (fun x => ∑ i, ∑ j ∈ univ.erase i, gs (sg2 g) (pt (zg g)) (x i) * gs (sg2 g) (pt (zg g)) (x j)) W.ψ := by
  obtain ⟨-, b, p1, p2⟩ := hF.sos g hg
  --> b : ∀ p < 2 * mm g, 0 ≤ bet g p;  p1 : psd (2 * mm g) fun p q => Qs g p q - sgn g p * sgn g q
  --> p2 : psd (2 * mm g) fun p q => Qt g p q
  have s0 : 0 < sg2 g := mul_pos two_pos (hF.tk _ (by have := (hF.key g hg).1; omega)).1
  have A := gtype nu W.Ψ W.anti W.one (rr g) (2 * mm g) (fun m => tb (ee g m)) (fun p => tb (vs g p)) (gpar 0 g) (bar g) (Lz g) (Lt g) (bet g) (kpp g) (sgn g)
    (bar_ok g) (fun p hp => by unfold sgn bar; split_ifs <;> first | omega | simp) b p1 p2
  let O (s t : ℕ) := ov3 (sx (ix g s)) (sx (ix g t)) (sg2 g) (dd (ix g s) (ix g t)) (dgz g (ix g s)) (dgz g (ix g t))
  have B := W.mono s0 (pt (zg g)) (rr g) (ee g) (fun m n => bf (ns g) (ns g) O (Et (ro g + m)) (Et (ro g + n))) (fun m _ n _ => by
    --> m : ℕ;  x✝¹ : m < rr g;  n : ℕ;  x✝ : n < rr g
    --> ⊢ HasInt volume (fun x => (ee g m) x * (ee g n) x / gs (sg2 g) (pt (zg g)) x) (bf (ns g) (ns g) O (Et (ro g + m)) (Et (ro g + n)))
    simp only [ee, sum_ap, smul_ap, sum_mul_sum, sum_div]
    --> ⊢ HasInt volume (fun x => ∑ x_1 ∈ range (ns g), ∑ i ∈ range (ns g), Et (ro g + m) x_1 * (gg (ix g x_1)) x * (Et (ro g + n) i * (gg (ix g i)) x) / gs (sg2 g) (pt (zg g)) x) …
    refine .sum _ fun s hs => .sum _ fun t ht => ?_
    --> s : ℕ;  hs : s ∈ range (ns g);  t : ℕ;  ht : t ∈ range (ns g)
    --> ⊢ HasInt volume (fun x => Et (ro g + m) s * (gg (ix g s)) x * (Et (ro g + n) t * (gg (ix g t)) x) / gs (sg2 g) (pt (zg g)) x) (Et (ro g + m) s * O s t * Et (ro g + n) t)
    obtain ⟨a1, -, a2⟩ := hF.ix g hg s (mem_range.1 hs)
    --> a1 : ix g s < nN;  a2 : sg2 g < 2 * sx (ix g s)
    obtain ⟨b1, -, b2⟩ := hF.ix g hg t (mem_range.1 ht)
    --> b1 : ix g t < nN;  b2 : sg2 g < 2 * sx (ix g t)
    refine (((int_ov3 a2 b2 s0 (zp (ix g s)) (zp (ix g t)) (pt (zg g))).cmul (Et (ro g + m) s)).mulc (Et (ro g + n) t)).congr (fun x => ?_) ?_
    --> x : Space
    --> ⊢ … = Et (ro g + m) s * (gs (sx (ix g s)) (zp (ix g s)) x * gs (sx (ix g t)) (zp (ix g t)) x / gs (sg2 g) (pt (zg g)) x) * Et (ro g + n) t
    · rw [gg, gg, G_apply (hF.sx _ a1), G_apply (hF.sx _ b1)]; /-> ⊢ Et (ro g + m) s * gs (sx (ix g s)) (zp (ix g s)) x * (Et (ro g + n) t * gs (sx (ix g t)) (zp (ix g t)) x) / gs (sg2 g) (pt (zg g)) x = … -/ ring
    --> ⊢ Et (ro g + m) s * O s t * Et (ro g + n) t = Et (ro g + m) s * ov3 (sx (ix g s)) (sx (ix g t)) (sg2 g) (‖zp (ix g s) - zp (ix g t)‖ ^ 2) (‖zp (ix g s) - pt (zg g)‖ ^ 2) (‖zp (ix g t) - pt (zg g)‖ ^ 2) * Et (ro g + n) t
    · simp only [zp, pt_pt]; rfl) (fun m hm => by
    --> m : ℕ;  hm : m < rr g  ⊢ ∑ n ∈ range (rr g), |bf (ns g) (ns g) O (Et (ro g + m)) (Et (ro g + n))| ≤ 1
    have := hF.below g hg
    --> this : below g = 1
    simp only [below] at this
    refine le_of_eq_of_le (rc fun n _ => congrArg _ ?_) ((Ne.ite_eq_left_iff one_ne_zero).1 this m hm)
    --> n : ℕ;  x✝ : n < rr g  ⊢ (long)
    rw [bf_tri _ O fun s t => by simp only [O, ov3]; /-> s t : ℕ  ⊢ (long) -/ rw [dd_comm, add_comm (sx _), add_comm (sx _ * _), mul_comm (sx _) (sx _)]]
    congr 2 <;> exact rc fun s _ => congrArg _ (rc fun t ht => by rw [if_pos ht, mul_assoc]))
  --> B : ∑ m ∈ range (rr g), ∑ n ∈ range (rr g), Gam nu W.Ψ 1 (tb (ee g m)) (tb (ee g m)) (tb (ee g n)) (tb (ee g n)) ≤ mean (fun x => ∑ i, ∑ j ∈ univ.erase i, gs (sg2 g) (pt (zg g)) (x i) * gs (sg2 g) (pt (zg g)) (x j)) W.ψ
  refine le_of_eq_of_le ?_ (A.trans B)
  simp only [two, tb_ip, W.γ_def, show Qm (bar g) (Lz g) (bet g) (kpp g) = Qs g from rfl, show Qm (bar g) (Lt g) (bet g) (kpp g) = Qt g from rfl]; ring

lemma rl_e {g m} (hg : g < nG) (hm : m < rr g) : rl (ro g + m) = g := hF.rl g hg m (by omega)
lemma rl_v {g p} (hg : g < nG) (hp : p < 2 * mm g) : rl (ro g + p) = g := hF.rl g hg p (by omega)
lemma SW_eq {a k} (ha : a < nM) (hk : k < nN) : SW a k = ip (gg k) (Wv a) := by
  rw [Wv, bil_right]; /-> ⊢ SW a k = ∑ i ∈ range (Wn a), Wc a i * (ip (gg k)) (gg i) -/ exact rc fun l hl => by rw [ip_gg hF hk (hl.trans_le (hF.Wn a ha))]
lemma See_eq {g m n} (hg : g < nG) (hm : m < rr g) (hn : n < rr g) : See g m n = ip (ee g m) (ee g n) := by
  rw [ee, ee, ← bf_bil, bf_congr fun s hs t ht => ip_gg hF (hF.ix g hg s hs).1 (hF.ix g hg t ht).1, bf_tri _ _ fun _ _ => S_comm _ _, See]
  --> ⊢ (He (ro g + m) n + He (ro g + n) m) / 2 = (∑ i ∈ range (ns g), Et (ro g + m) i * ∑ j ∈ range (i + 1), w2 i j * (S (ix g i) (ix g j) * Et (ro g + n) j) + ∑ i ∈ range (ns g), Et (ro g + n) i * ∑ j ∈ range (i + 1), w2 i j * (S (ix g i) (ix g j) * Et (ro g + m) j)) / 2
  simp only [He, He0, SE, SE0, rl_e hF hg hm, rl_e hF hg hn, Nat.add_sub_cancel_left, hm, hn, Nat.lt_add_right, true_and, if_true, tri2]
  congr 2 <;> exact rc fun s hs => by rw [if_pos hs]
lemma He_eq {g m a} (hg : g < nG) (hm : m < rr g) (ha : a < nM) : He (ro g + m) (rr g + a) = ip (ee g m) (Wv a) := by
  rw [ee, bil_left]; simp [He, He0, rl_e hF hg hm, hm, ha]
  --> ⊢ ∑ x ∈ range (ns g), Et (ro g + m) x * SW a (ix g x) = ∑ i ∈ range (ns g), Et (ro g + m) i * (ip (gg (ix g i))) (Wv a)
  exact rc fun s hs => by rw [SW_eq hF ha (hF.ix g hg s hs).1]
lemma Sv_eq {g p j} (hg : g < nG) (hp : p < 2 * mm g) (hj : j < rr g + nM) : Sv (ro g + p) j = ip (bs g j) (vs g p) := by
  rw [vs, bil_right, sum_range_add]
  --> ⊢ Sv (ro g + p) j = ∑ x ∈ range (rr g), Vt (ro g + p) x * (ip (bs g j)) (bs g x) + ∑ x ∈ range nM, Vt (ro g + p) (rr g + x) * (ip (bs g j)) (bs g (rr g + x))
  simp only [Sv, Sv0, rl_v hF hg hp, Nat.add_sub_cancel_left, hp, hj, true_and, if_true, bs_hi]
  --> ⊢ (if j < rr g then ∑ x ∈ range (rr g), Vt (ro g + p) x * See g j x + ∑ x ∈ range nM, Vt (ro g + p) (rr g + x) * He (ro g + j) (rr g + x) else ∑ x ∈ range (rr g), Vt (ro g + p) x * He (ro g + x) j + ∑ x ∈ range nM, Vt (ro g + p) (rr g + x) * SWW (j - rr g) x) = … + ∑ x ∈ range nM, Vt (ro g + p) (rr g + x) * (ip (bs g j)) (Wv x)
  split_ifs with h
  --> h : j < rr g
  --> ⊢ ∑ x ∈ range (rr g), Vt (ro g + p) x * See g j x + ∑ x ∈ range nM, Vt (ro g + p) (rr g + x) * He (ro g + j) (rr g + x) = ∑ x ∈ range (rr g), Vt (ro g + p) x * (ip (bs g j)) (bs g x) + ∑ x ∈ range nM, Vt (ro g + p) (rr g + x) * (ip (bs g j)) (Wv x)
  · exact congrArg₂ _ (rc fun n hn => by rw [See_eq hF hg h hn, bs_lo h, bs_lo hn]) (rc fun a ha => by rw [He_eq hF hg h ha, bs_lo h])
  --> h : ¬j < rr g
  --> ⊢ ∑ x ∈ range (rr g), Vt (ro g + p) x * He (ro g + x) j + ∑ x ∈ range nM, Vt (ro g + p) (rr g + x) * SWW (j - rr g) x = ∑ x ∈ range (rr g), Vt (ro g + p) x * (ip (bs g j)) (bs g x) + ∑ x ∈ range nM, Vt (ro g + p) (rr g + x) * (ip (bs g j)) (Wv x)
  · obtain ⟨b, rfl⟩ := Nat.exists_eq_add_of_le (not_lt.1 h)
    --> b : ℕ;  hj : rr g + b < rr g + nM;  h : ¬rr g + b < rr g
    --> ⊢ ∑ x ∈ range (rr g), Vt (ro g + p) x * He (ro g + x) (rr g + b) + ∑ x ∈ range nM, Vt (ro g + p) (rr g + x) * SWW (rr g + b - rr g) x = ∑ x ∈ range (rr g), Vt (ro g + p) x * (ip (bs g (rr g + b))) (bs g x) + ∑ x ∈ range nM, Vt (ro g + p) (rr g + x) * (ip (bs g (rr g + b))) (Wv x)
    have hb : b < nM := by omega
    refine congrArg₂ _ (rc fun n hn => by rw [He_eq hF hg hn hb, bs_hi, bs_lo hn, ip_comm]) (rc fun a ha => congrArg _ ?_)
    --> a : ℕ;  ha : a < nM  ⊢ SWW (rr g + b - rr g) a = (ip (bs g (rr g + b))) (Wv a)
    rw [bs_hi, Nat.add_sub_cancel_left, Wv.eq_1 b, bil_left]
    --> ⊢ SWW b a = ∑ i ∈ range (Wn b), Wc b i * (ip (gg i)) (Wv a)
    exact rc fun k hk => by rw [SW_eq hF ha (hk.trans_le (hF.Wn b hb))]
lemma Ye_lo {g m n} (hg : g < nG) (hm : m < rr g) (hn : n < rr g) :
    Ye (ro g + m) n = yb g m n + yb g n m + cg g / 2 * ((if m = n then 2 * gpar 0 g else 0) - ip (ee g m) (ee g n)) := by
  simp only [Ye, Ye0, rl_e hF hg hm, Nat.add_sub_cancel_left, hm, hn, Nat.lt_add_right, true_and, if_true, See_eq hF hg hm hn]

lemma two_loc (f : Sw) {g} (hg : g < nG) : cg g / 2 * two (fun u v => ip u f * ip v f) g =
    bf (rr g) (rr g) (fun m n => Ye (ro g + m) n) (fun m => ip (ee g m) f) (fun m => ip (ee g m) f) +
    2 * (bf (rr g) nM (fun m a => Ye (ro g + m) (rr g + a)) (fun m => ip (ee g m) f) (fun a => ip (Wv a) f) +
      bf nM nM (fun a b => yb g (rr g + a) (rr g + b)) (fun a => ip (Wv a) f) (fun a => ip (Wv a) f)) := by
  have v (p) : ∑ j ∈ range (rr g + nM), Vt (ro g + p) j * ip (bs g j) f = ip (vs g p) f := by rw [vs, bil_left]
  have z (p) (hp : p < 2 * mm g) : ∑ j ∈ range (rr g + nM), Zv (ro g + p) j * ip (bs g j) f = cg g / 4 *
      (∑ m ∈ range (rr g), 2 * sgn g p * ip (ee g m) (vs g (bar g p)) * ip (ee g m) f -
       ∑ q ∈ range (2 * mm g), (Qs g p q + Qt g p q) * ip (vs g (bar g p)) (vs g (bar g q)) * ip (vs g q) f) := by
    rw [rc (g := fun j => cg g / 4 * ((if j < rr g then 2 * sgn g p * Sv (ro g + bar g p) j * ip (bs g j) f else 0) -
      ∑ q ∈ range (2 * mm g), QV (ro g + p) q * (Vt (ro g + q) j * ip (bs g j) f))) fun j hj => by
        --> j : ℕ;  hj : j < rr g + nM
        --> ⊢ Zv (ro g + p) j * (ip (bs g j)) f = cg g / 4 * ((if j < rr g then 2 * sgn g p * Sv (ro g + bar g p) j * (ip (bs g j)) f else 0) - ∑ q ∈ range (2 * mm g), QV (ro g + p) q * (Vt (ro g + q) j * (ip (bs g j)) f))
        simp only [Zv, Zv0, rl_v hF hg hp, Nat.add_sub_cancel_left, hp, hj, true_and, if_true, mul_assoc, sub_mul, ite_mul, zero_mul, sum_mul]]
    --> ⊢ ∑ i ∈ range (rr g + nM), cg g / 4 * ((if i < rr g then 2 * sgn g p * Sv (ro g + bar g p) i * (ip (bs g i)) f else 0) - ∑ q ∈ range (2 * mm g), QV (ro g + p) q * (Vt (ro g + q) i * (ip (bs g i)) f)) = …
    rw [← mul_sum, sum_sub_distrib, sum_pre (by omega), sum_comm]
    --> ⊢ cg g / 4 * (∑ k ∈ range (rr g), 2 * sgn g p * Sv (ro g + bar g p) k * (ip (bs g k)) f - ∑ y ∈ range (2 * mm g), ∑ x ∈ range (rr g + nM), QV (ro g + p) y * (Vt (ro g + y) x * (ip (bs g x)) f)) = …
    congr 2
    --> ⊢ ∑ k ∈ range (rr g), 2 * sgn g p * Sv (ro g + bar g p) k * (ip (bs g k)) f = ∑ m ∈ range (rr g), 2 * sgn g p * (ip (ee g m)) (vs g (bar g p)) * (ip (ee g m)) f
    · exact rc fun m hm => by rw [Sv_eq hF hg (bar_ok g p hp).1 (by omega), bs_lo hm]
    --> ⊢ ∑ y ∈ range (2 * mm g), ∑ x ∈ range (rr g + nM), QV (ro g + p) y * (Vt (ro g + y) x * (ip (bs g x)) f) = ∑ q ∈ range (2 * mm g), (Qs g p q + Qt g p q) * (ip (vs g (bar g p))) (vs g (bar g q)) * (ip (vs g q)) f
    · refine rc fun q hq => ?_
      --> q : ℕ;  hq : q < 2 * mm g
      --> ⊢ ∑ x ∈ range (rr g + nM), QV (ro g + p) q * (Vt (ro g + q) x * (ip (bs g x)) f) = …
      rw [← mul_sum, v, vs.eq_1 g (bar g p), bil_left]
      --> ⊢ QV (ro g + p) q * (ip (vs g q)) f = ((Qs g p q + Qt g p q) * ∑ i ∈ range (rr g + nM), Vt (ro g + bar g p) i * (ip (bs g i)) (vs g (bar g q))) * (ip (vs g q)) f
      simp only [QV, QV0, rl_v hF hg hp, Nat.add_sub_cancel_left, hp, hq, true_and, if_true]
      --> ⊢ ((Qs g p q + Qt g p q) * ∑ x ∈ range (rr g + nM), Vt (ro g + bar g p) x * Sv (ro g + bar g q) x) * (ip (vs g q)) f = …
      congr 2; /-> ⊢ ∑ x ∈ range (rr g + nM), Vt (ro g + bar g p) x * Sv (ro g + bar g q) x = ∑ i ∈ range (rr g + nM), Vt (ro g + bar g p) i * (ip (bs g i)) (vs g (bar g q)) -/ exact rc fun j hj => by rw [Sv_eq hF hg (bar_ok g q hq).1 hj]
  have a : bf (rr g + nM) (rr g + nM) (yb g) (fun j => ip (bs g j) f) (fun j => ip (bs g j) f) = cg g / 4 *
      (2 * ∑ m ∈ range (rr g), ∑ p ∈ range (2 * mm g), sgn g p * (ip (ee g m) (vs g (bar g p)) * (ip (ee g m) f * ip (vs g p) f)) -
      ∑ p ∈ range (2 * mm g), ∑ q ∈ range (2 * mm g), (Qs g p q + Qt g p q) * (ip (vs g (bar g p)) (vs g (bar g q)) * (ip (vs g p) f * ip (vs g q) f))) := by
    unfold yb; simp only [bf_sum, bf_one, v]
    --> ⊢ ∑ x ∈ range (2 * mm g), (ip (vs g x)) f * ∑ j ∈ range (rr g + nM), Zv (ro g + x) j * (ip (bs g j)) f = …
    rw [sum_comm (s := range (rr g)), mul_sum, ← sum_sub_distrib, mul_sum]; refine rc fun p hp => ?_
    --> p : ℕ;  hp : p < 2 * mm g
    --> ⊢ (ip (vs g p)) f * ∑ j ∈ range (rr g + nM), Zv (ro g + p) j * (ip (bs g j)) f = cg g / 4 * (2 * ∑ x ∈ range (rr g), sgn g p * ((ip (ee g x)) (vs g (bar g p)) * ((ip (ee g x)) f * (ip (vs g p)) f)) - …)
    rw [z p hp]; simp only [mul_sub, mul_sum]; congr 1 <;> sring
  have b : bf (rr g + nM) (rr g + nM) (yb g) (fun j => ip (bs g j) f) (fun j => ip (bs g j) f) =
      bf (rr g) (rr g) (yb g) (fun m => ip (ee g m) f) (fun m => ip (ee g m) f) + bf (rr g) nM (fun m a => yb g m (rr g + a)) (fun m => ip (ee g m) f) (fun a => ip (Wv a) f) +
      (bf nM (rr g) (fun a m => yb g (rr g + a) m) (fun a => ip (Wv a) f) (fun m => ip (ee g m) f) +
      bf nM nM (fun a b => yb g (rr g + a) (rr g + b)) (fun a => ip (Wv a) f) (fun a => ip (Wv a) f)) := by
    unfold bf; rw [sum_range_add]; simp only [sum_range_add, sum_add_distrib, bs_hi]
    congr 2
    --> ⊢ ∑ x ∈ range (rr g), ∑ x_1 ∈ range (rr g), (ip (bs g x)) f * yb g x x_1 * (ip (bs g x_1)) f = ∑ x ∈ range (rr g), ∑ x_1 ∈ range (rr g), (ip (ee g x)) f * yb g x x_1 * (ip (ee g x_1)) f
    · exact rc fun m hm => rc fun n hn => by rw [bs_lo hm, bs_lo hn]
    --> ⊢ ∑ x ∈ range (rr g), ∑ x_1 ∈ range nM, (ip (bs g x)) f * yb g x (rr g + x_1) * (ip (Wv x_1)) f = ∑ x ∈ range (rr g), ∑ x_1 ∈ range nM, (ip (ee g x)) f * yb g x (rr g + x_1) * (ip (Wv x_1)) f
    · exact rc fun m hm => by rw [bs_lo hm]
    --> ⊢ ∑ x ∈ range nM, ∑ x_1 ∈ range (rr g), (ip (Wv x)) f * yb g (rr g + x) x_1 * (ip (bs g x_1)) f = ∑ x ∈ range nM, ∑ x_1 ∈ range (rr g), (ip (Wv x)) f * yb g (rr g + x) x_1 * (ip (ee g x_1)) f
    · exact rc fun m hm => rc fun n hn => by rw [bs_lo hn]
  have c : bf (rr g) (rr g) (fun m n => ip (ee g m) (ee g n)) (fun m => ip (ee g m) f) (fun m => ip (ee g m) f) =
    ∑ m ∈ range (rr g), ∑ n ∈ range (rr g), ip (ee g m) (ee g n) * (ip (ee g m) f * ip (ee g n) f) := by unfold bf; /-> ⊢ ∑ i ∈ range (rr g), ∑ j ∈ range (rr g), (fun m => (ip (ee g m)) f) i * (fun m n => (ip (ee g m)) (ee g n)) i j * (fun m => (ip (ee g m)) f) j = … -/ sring
  rw [bf_congr fun m hm n hn => Ye_lo hF hg hm hn, bf_congr (m := nM) (B := fun m a => yb g m (rr g + a) + yb g (rr g + a) m)
    fun m hm a ha => by simp [Ye, Ye0, rl_e hF hg hm, hm, ha]]
  --> ⊢ … = (bf (rr g) (rr g) (fun m n => yb g m n + yb g n m + cg g / 2 * ((if m = n then 2 * gpar 0 g else 0) - (ip (ee g m)) (ee g n))) (fun m => (ip (ee g m)) f) fun m => (ip (ee g m)) f) + 2 * ((bf (rr g) nM (fun m a => yb g m (rr g + a) + yb g (rr g + a) m) (fun m => (ip (ee g m)) f) fun a => (ip (Wv a)) f) + …)
  simp only [bf_add, bf_cmul, bf_sub, bf_diag, c, two]
  rw [bf_T (yb g), bf_T fun a m => yb g (rr g + a) m, ← mul_sum]; simp only [sq]
  linear_combination 2 * b - 2 * a

lemma spx_sum (f : Sw) {g} (hg : g < nG) (m) : ∑ k ∈ range nN, spx g (Et (ro g + m)) k * ip (gg k) f = ip (ee g m) f := by
  rw [ee, bil_left]; symm
  --> ⊢ ∑ i ∈ range (ns g), Et (ro g + m) i * (ip (gg (ix g i))) f = …
  refine sum_of_injOn (ix g) (fun s hs t ht e => ?_) (fun s hs => ?_) (fun k hk n => ?_) fun s hs => ?_
  --> s : ℕ;  hs : s ∈ ↑(range (ns g));  t : ℕ;  ht : t ∈ ↑(range (ns g));  e : ix g s = ix g t  ⊢ s = t
  · have a := (hF.ix g hg s (by simpa using hs)).2.1; have b := (hF.ix g hg t (by simpa using ht)).2.1
    --> a : pos (ix g s) g = s + 1;  b : pos (ix g t) g = t + 1
    rw [e] at a; /-> a : pos (ix g t) g = s + 1 -/ omega
  --> s : ℕ;  hs : s ∈ ↑(range (ns g))  ⊢ ix g s ∈ ↑(range nN)
  · simpa using (hF.ix g hg s (by simpa using hs)).1
  --> k : ℕ;  hk : k ∈ range nN;  n : k ∉ ix g '' ↑(range (ns g))
  --> ⊢ spx g (Et (ro g + m)) k * (ip (gg k)) f = 0
  · rcases hF.pos k (mem_range.1 hk) g hg with h | h
    --> h : pos k g = 0
    · simp [spx, h]
    --> h : pos k g - 1 < ns g ∧ ix g (pos k g - 1) = k ∧ cum k g < cum k nG ∧ lam k (cum k g) = g
    · exact absurd ⟨_, by simpa using h.1, h.2.1⟩ n
  --> s : ℕ;  hs : s ∈ range (ns g)
  --> ⊢ Et (ro g + m) s * (ip (gg (ix g s))) f = spx g (Et (ro g + m)) (ix g s) * (ip (gg (ix g s))) f
  · simp [spx, (hF.ix g hg s (mem_range.1 hs)).2.1]
lemma lam_sum {k} (hk : k < nN) (φ : ℕ → ℝ) (H : ∀ g, pos k g = 0 → φ g = 0) : ∑ t ∈ range (cum k nG), φ (lam k t) = ∑ g ∈ range nG, φ g := by
  refine sum_of_injOn (lam k) (fun s hs t ht e => ?_) (fun s hs => ?_) (fun g hg n => ?_) fun s hs => rfl
  --> s : ℕ;  hs : s ∈ ↑(range (cum k nG));  t : ℕ;  ht : t ∈ ↑(range (cum k nG));  e : lam k s = lam k t
  --> ⊢ s = t
  · have a := (hF.lam k hk s (by simpa using hs)).2; have b := (hF.lam k hk t (by simpa using ht)).2
    --> a : cum k (lam k s) = s;  b : cum k (lam k t) = t
    rw [e] at a; /-> a : cum k (lam k t) = s -/ omega
  --> s : ℕ;  hs : s ∈ ↑(range (cum k nG))  ⊢ lam k s ∈ ↑(range nG)
  · simpa using (hF.lam k hk s (by simpa using hs)).1
  --> g : ℕ;  hg : g ∈ range nG;  n : g ∉ lam k '' ↑(range (cum k nG))  ⊢ φ g = 0
  · rcases hF.pos k hk g (mem_range.1 hg) with h | h
    --> h : pos k g = 0
    · exact H g h
    --> h : pos k g - 1 < ns g ∧ ix g (pos k g - 1) = k ∧ cum k g < cum k nG ∧ lam k (cum k g) = g
    · exact absurd ⟨_, by simpa using h.2.2.1, h.2.2.2⟩ n
lemma Ypp_eq {k l} (hk : k < nN) (hl : l < nN) : Ypp k l =
    ∑ g ∈ range nG, bf (rr g) (rr g) (fun m n => Ye (ro g + m) n) (fun m => spx g (Et (ro g + m)) k) (fun m => spx g (Et (ro g + m)) l) := by
  rw [Ypp, lam_sum hF hk _ fun g h => by simp [ypp, h]]; refine rc fun g hg => ?_
  --> g : ℕ;  hg : g < nG  ⊢ ypp k l g = …
  by_cases a : pos k g = 0; /-> a : pos k g = 0 -/ · simp [ypp, bf, spx, a]
  --> a : ¬pos k g = 0
  by_cases b : pos l g = 0; /-> b : pos l g = 0 -/ · simp [ypp, bf, spx, b]
  --> b : ¬pos l g = 0
  simp only [ypp, bf, spx, a, b, or_self, if_false]; refine rc fun m hm => ?_
  --> m : ℕ;  hm : m < rr g
  --> ⊢ Et (ro g + m) (pos k g - 1) * YE (ro g + m) (pos l g - 1) = ∑ x ∈ range (rr g), Et (ro g + m) (pos k g - 1) * Ye (ro g + m) x * Et (ro g + x) (pos l g - 1)
  simp only [YE, YE0, rl_e hF hg hm, Nat.add_sub_cancel_left, hm, ((hF.pos l hl g hg).resolve_left b).1, true_and, if_true, mul_sum, mul_assoc]
lemma Ypp_comm {k l} (hk : k < nN) (hl : l < nN) : Ypp k l = Ypp l k := by
  rw [Ypp_eq hF hk hl, Ypp_eq hF hl hk]; refine rc fun g hg => ?_
  --> g : ℕ;  hg : g < nG
  --> ⊢ (bf (rr g) (rr g) (fun m n => Ye (ro g + m) n) (fun m => spx g (Et (ro g + m)) k) fun m => spx g (Et (ro g + m)) l) = bf (rr g) (rr g) (fun m n => Ye (ro g + m) n) (fun m => spx g (Et (ro g + m)) l) fun m => spx g (Et (ro g + m)) k
  rw [← bf_T]; refine bf_congr fun m hm n hn => ?_
  --> m : ℕ;  hm : m < rr g;  n : ℕ;  hn : n < rr g  ⊢ Ye (ro g + n) m = Ye (ro g + m) n
  rw [Ye_lo hF hg hm hn, Ye_lo hF hg hn hm, ip_comm, add_comm (yb g n m)]; /-> ⊢ yb g m n + yb g n m + cg g / 2 * ((if n = m then 2 * gpar 0 g else 0) - (ip (ee g m)) (ee g n)) = yb g m n + yb g n m + cg g / 2 * ((if m = n then 2 * gpar 0 g else 0) - (ip (ee g m)) (ee g n)) -/ simp only [eq_comm (a := n)]

theorem two_eq (f : Sw) : ∑ g ∈ range nG, cg g / 2 * two (fun u v => ip u f * ip v f) g =
    bf nN nN Ypp (fun k => ip (gg k) f) (fun k => ip (gg k) f) + ∑ a ∈ range nM, (∑ k ∈ range (Wn a), Wc a k * ip (gg k) f) * ∑ k ∈ range nN, Yw a k * ip (gg k) f := by
  have w (a) : ∑ k ∈ range (Wn a), Wc a k * ip (gg k) f = ip (Wv a) f := by rw [Wv, bil_left]
  rw [rc fun g hg => two_loc hF f hg, sum_add_distrib, bf_congr fun k hk l hl => Ypp_eq hF hk hl, bf_sum]
  congr 1
  --> ⊢ (∑ x ∈ range nG, bf (rr x) (rr x) (fun m n => Ye (ro x + m) n) (fun m => (ip (ee x m)) f) fun m => (ip (ee x m)) f) = ∑ p ∈ range nG, bf nN nN (fun k l => bf (rr p) (rr p) (fun m n => Ye (ro p + m) n) (fun m => spx p (Et (ro p + m)) k) fun m => spx p (Et (ro p + m)) l) (fun k => (ip (gg k)) f) fun k => (ip (gg k)) f
  · exact rc fun g hg => by simp only [bf_bf, spx_sum hF f hg]
  --> ⊢ ∑ x ∈ range nG, 2 * ((bf (rr x) nM (fun m a => Ye (ro x + m) (rr x + a)) (fun m => (ip (ee x m)) f) fun a => (ip (Wv a)) f) + bf nM nM (fun a b => yb x (rr x + a) (rr x + b)) (fun a => (ip (Wv a)) f) fun a => (ip (Wv a)) f) = …
  have y (a) : ∑ k ∈ range nN, Yw a k * ip (gg k) f = ∑ g ∈ range nG, 2 * (∑ m ∈ range (rr g), Ye (ro g + m) (rr g + a) * ip (ee g m) f +
      ∑ b ∈ range nM, yb g (rr g + a) (rr g + b) * ip (Wv b) f) := by
    rw [rc (g := fun k => ∑ g ∈ range nG, 2 * (∑ m ∈ range (rr g), Ye (ro g + m) (rr g + a) * (spx g (Et (ro g + m)) k * ip (gg k) f) +
      ∑ b ∈ range nM, yb g (rr g + a) (rr g + b) * (Wf b k * ip (gg k) f))) fun k hk => by
        --> k : ℕ;  hk : k < nN
        --> ⊢ Yw a k * (ip (gg k)) f = ∑ g ∈ range nG, 2 * (∑ m ∈ range (rr g), Ye (ro g + m) (rr g + a) * (spx g (Et (ro g + m)) k * (ip (gg k)) f) + ∑ b ∈ range nM, yb g (rr g + a) (rr g + b) * (Wf b k * (ip (gg k)) f))
        rw [Yw, lam_sum hF hk _ fun g h => by simp [ypw, h]]; simp only [Yww, sum_mul]
        --> ⊢ 2 * (∑ g ∈ range nG, ypw k a g + ∑ b ∈ range nM, ∑ i ∈ range nG, yb i (rr i + a) (rr i + b) * Wf b k) * (ip (gg k)) f = …
        rw [sum_comm (s := range nM), ← sum_add_distrib, mul_sum, sum_mul]; refine rc fun g _ => ?_
        --> g : ℕ;  x✝ : g < nG
        --> ⊢ 2 * (ypw k a g + ∑ x ∈ range nM, yb g (rr g + a) (rr g + x) * Wf x k) * (ip (gg k)) f = …
        have : ypw k a g = ∑ m ∈ range (rr g), Ye (ro g + m) (rr g + a) * spx g (Et (ro g + m)) k := by
          unfold ypw spx; /-> ⊢ (if pos k g = 0 then 0 else ∑ m ∈ range (rr g), Et (ro g + m) (pos k g - 1) * Ye (ro g + m) (rr g + a)) = ∑ m ∈ range (rr g), Ye (ro g + m) (rr g + a) * if pos k g = 0 then 0 else Et (ro g + m) (pos k g - 1) -/ split_ifs <;> simp [mul_comm]
        simp only [this, mul_assoc, add_mul, sum_mul]]
    --> ⊢ ∑ i ∈ range nN, ∑ g ∈ range nG, 2 * (∑ m ∈ range (rr g), Ye (ro g + m) (rr g + a) * (spx g (Et (ro g + m)) i * (ip (gg i)) f) + ∑ b ∈ range nM, yb g (rr g + a) (rr g + b) * (Wf b i * (ip (gg i)) f)) = …
    rw [sum_comm]; refine rc fun g hg => ?_
    --> g : ℕ;  hg : g < nG
    --> ⊢ ∑ x ∈ range nN, 2 * (∑ m ∈ range (rr g), Ye (ro g + m) (rr g + a) * (spx g (Et (ro g + m)) x * (ip (gg x)) f) + ∑ b ∈ range nM, yb g (rr g + a) (rr g + b) * (Wf b x * (ip (gg x)) f)) = …
    simp only [← mul_sum, sum_add_distrib, sum_comm (s := range nN), spx_sum hF f hg]
    --> ⊢ 2 * (∑ x ∈ range (rr g), Ye (ro g + x) (rr g + a) * (ip (ee g x)) f + ∑ x ∈ range nM, yb g (rr g + a) (rr g + x) * ∑ i ∈ range nN, Wf x i * (ip (gg i)) f) = …
    congr 2; /-> ⊢ ∑ x ∈ range nM, yb g (rr g + a) (rr g + x) * ∑ i ∈ range nN, Wf x i * (ip (gg i)) f = ∑ b ∈ range nM, yb g (rr g + a) (rr g + b) * (ip (Wv b)) f -/ exact rc fun b hb => by simp only [Wf, ite_mul, zero_mul, sum_pre (hF.Wn b hb), w]
  simp only [w, y, mul_sum (range nG)]; rw [sum_comm]; refine rc fun g _ => ?_
  --> g : ℕ;  x✝ : g < nG
  --> ⊢ 2 * ((bf (rr g) nM (fun m a => Ye (ro g + m) (rr g + a)) (fun m => (ip (ee g m)) f) fun a => (ip (Wv a)) f) + bf nM nM (fun a b => yb g (rr g + a) (rr g + b)) (fun a => (ip (Wv a)) f) fun a => (ip (Wv a)) f) = ∑ x ∈ range nM, (ip (Wv x)) f * (2 * (∑ m ∈ range (rr g), Ye (ro g + m) (rr g + x) * (ip (ee g m)) f + ∑ b ∈ range nM, yb g (rr g + x) (rr g + b) * (ip (Wv b)) f))
  rw [← bf_T]; simp only [bf, mul_add, mul_sum, sum_add_distrib]; /-> ⊢ ∑ x ∈ range nM, ∑ i ∈ range (rr g), 2 * ((ip (Wv x)) f * Ye (ro g + i) (rr g + x) * (ip (ee g i)) f) + ∑ x ∈ range nM, ∑ i ∈ range nM, 2 * ((ip (Wv x)) f * yb g (rr g + x) (rr g + i) * (ip (Wv i)) f) = ∑ x ∈ range nM, ∑ i ∈ range (rr g), (ip (Wv x)) f * (2 * (Ye (ro g + i) (rr g + x) * (ip (ee g i)) f)) + ∑ x ∈ range nM, ∑ i ∈ range nM, (ip (Wv x)) f * (2 * (yb g (rr g + x) (rr g + i) * (ip (Wv i)) f)) -/ congr 1 <;> sring
end
end Sol
end

/-! ## A finite-rank lower bound on the one-body operator -/
noncomputable section
namespace Sol
open MeasureTheory Real Finset
open Numerics

lemma ovc_mul {a : ℝ} (ha : 0 ≤ a) (b) : ovc (a * b) = ovc a * ovc b := by simp only [ovc, sqrt_mul ha]; ring
lemma c32_ovc (a) : c32 a = π * √π * ovc a := by rw [c32, ovc, sqrt_div pi_pos.le]; /-> ⊢ π / a * (√π / √a) = π * √π * (1 / (a * √a)) -/ ring
def chi (j : ℕ) : Sw := ∑ p ∈ range nP, Xc j p • gg (nV + p)
def fit (j : ℕ) : Sw := ∑ k ∈ range nF, Fit j k • gg k
def BV (V : Sw) : Sw →ₗ[ℝ] Sw →ₗ[ℝ] ℝ := ip ∘ₗ (mul V).toLinearMap
lemma BV_def (V f g : Sw) : BV V f g = ip (mul V f) g := rfl
lemma BV_has (V f g : Sw) : HasInt volume (fun x => V x * f x * g x) (BV V f g) := ⟨int_mul (mul V f) g, rfl⟩
lemma BV_ip (V f g : Sw) : BV V f g = ip V (mul f g) := by simp [BV_def, ip_def, mul_assoc]
def AA : Sw →ₗ[ℝ] Sw →ₗ[ℝ] ℝ := alp • kin + kap • ip
lemma AA_def (f g) : AA f g = alp * kin f g + kap * ip f g := by simp [AA]
lemma AA_comm (f g) : AA f g = AA g f := by rw [AA_def, AA_def, kin_comm, ip_comm]
def mo (f : Sw) (k : ℕ) : ℝ := if k < nN then ip (gg k) f else AA (chi (k - nN)) f
lemma mo_sum (f : Sw) (c : ℕ → ℝ) : ∑ k ∈ range nE, c k * mo f k = ∑ k ∈ range nN, c k * ip (gg k) f + ∑ j ∈ range nP, c (nN + j) * AA (chi j) f := by
  rw [nE, sum_range_add]; /-> ⊢ ∑ x ∈ range nN, c x * mo f x + ∑ x ∈ range nP, c (nN + x) * mo f (nN + x) = … -/ exact congrArg₂ _ (rc fun k hk => by rw [mo, if_pos hk]) (by simp [mo])
lemma mid_md (k l) : mid (sx k) (sx l) (zp k) (zp l) = pt (md k l) := by ext d; rw [mid_apply]; /-> d : Fin 3  ⊢ (sx k * (zp k).ofLp d + sx l * (zp l).ofLp d) / (sx k + sx l) = (pt (md k l)).ofLp d -/ fin_cases d <;> rfl
def Vq : Sw := ∑ a ∈ range nV, ∑ b ∈ range (a + 1), (if vkeep a b = 0 then 0 else vw a b) • G (sx a + sx b) (pt (md a b))

lemma leaf_nat {w b} (h : leaf w b = 1) : Leaf nN (cf w) sx zz (c0 w) (blo w b) (bhi w b) (bm w b) (bn w b) (bix w b) := by
  let v (d j t : ℕ) := vtx (cf w (bix w b t)) (sx (bix w b t)) ((bhi w b d - blo w b d) / bm w b) (blo w b d + j * ((bhi w b d - blo w b d) / bm w b) - zz (bix w b t) d)
  unfold leaf at h; extract_lets base u neg q up un at h
  --> base : ℝ;  u : ℕ → ℕ → ℕ → ℝ;  neg : ℕ → ℕ;  q up un : ℕ → ℕ → ℕ → ℕ
  obtain ⟨h1, h2, h3, h4, h5, h6⟩ := (Ne.ite_eq_left_iff one_ne_zero).1 h
  --> h1 : 0 < bm w b
  --> h2 : ∀ t < bn w b, bix w b t < nN ∧ (t < bneg w b ∨ neg t = 0) ∧ (t < bpos w b ∨ neg t = 1)
  --> h3 : bneg w b ≤ bn w b;  h4 : bpos w b ≤ bn w b
  --> h5 : ∀ d < 3, ∀ j < bm w b + 1, ∀ t < bn w b, if neg t = 1 then u d j t ≤ ↑(q d j t) else q d j t = 0 ∨ ↑(q d j t) ≤ u d j t
  --> h6 : ∀ i < bm w b + 1, ∀ j < bm w b + 1, ∀ l < bm w b + 1, ↑(∑ t ∈ range (bneg w b), un i j t * q 2 l t) - ↑(∑ t ∈ range (bpos w b), up i j t * q 2 l t) ≤ base
  have hu (d j t) : u d j t = (if d = 0 then |cf w (bix w b t)| * 65536 else 65536) * v d j t := rfl
  have u0 (d j t) : 0 ≤ u d j t := by rw [hu]; /-> ⊢ 0 ≤ (if d = 0 then |cf w (bix w b t)| * 65536 else 65536) * v d j t -/ exact mul_nonneg (by positivity) (vtx_nonneg ..)
  refine ⟨h1, fun t ht => (h2 t ht).1, fun i hi j hj l hl => ?_⟩
  --> i : ℕ;  hi : i < bm w b + 1;  j : ℕ;  hj : j < bm w b + 1;  l : ℕ;  hl : l < bm w b + 1  ⊢ (long)
  have a := h6 i hi j hj l hl
  --> a : ↑(∑ t ∈ range (bneg w b), un i j t * q 2 l t) - ↑(∑ t ∈ range (bpos w b), up i j t * q 2 l t) ≤ base
  --> ⊢ (long)
  rw [sum_subset (range_mono h3) fun t ht n => by
      --> t : ℕ;  ht : t ∈ range (bn w b);  n : t ∉ range (bneg w b)  ⊢ un i j t * q 2 l t = 0
      simp only [un, (h2 t (mem_range.1 ht)).2.1.resolve_left (by simpa using n), zero_mul],
    sum_subset (range_mono h4) fun t ht n => by
      --> a : ↑(∑ x ∈ range (bn w b), un i j x * q 2 l x) - ↑(∑ t ∈ range (bpos w b), up i j t * q 2 l t) ≤ base
      --> t : ℕ;  ht : t ∈ range (bn w b);  n : t ∉ range (bpos w b)  ⊢ up i j t * q 2 l t = 0
      simp only [up, (h2 t (mem_range.1 ht)).2.2.resolve_left (by simpa using n), Nat.sub_self, zero_mul],
    Nat.cast_sum, Nat.cast_sum] at a
  --> a : ∑ x ∈ range (bn w b), ↑(un i j x * q 2 l x) - ∑ x ∈ range (bn w b), ↑(up i j x * q 2 l x) ≤ base
  --> ⊢ (long)
  have k : ∑ t ∈ range (bn w b), (((up i j t * q 2 l t : ℕ) : ℝ) - (un i j t * q 2 l t : ℕ)) ≤
      281474976710656 * ∑ t ∈ range (bn w b), cf w (bix w b t) * v 0 i t * v 1 j t * v 2 l t := by
    rw [mul_sum]; refine sum_le_sum fun t ht => ?_
    --> t : ℕ;  ht : t ∈ range (bn w b)
    --> ⊢ ↑(up i j t * q 2 l t) - ↑(un i j t * q 2 l t) ≤ 281474976710656 * (… * v 2 l t)
    rw [mem_range] at ht
    --> ht : t < bn w b
    have e : u 0 i t * u 1 j t * u 2 l t = 281474976710656 * (|cf w (bix w b t)| * v 0 i t * v 1 j t * v 2 l t) := by
      rw [hu, hu, hu, if_pos rfl, if_neg (by omega), if_neg (by omega)]; /-> ⊢ |cf w (bix w b t)| * 65536 * v 0 i t * (65536 * v 1 j t) * (65536 * v 2 l t) = … -/ ring
    by_cases c : cf w (bix w b t) < 0
    --> c : cf w (bix w b t) < 0
    · have n : neg t = 1 := if_pos c
      have g (d) (hd : d < 3) (j) (hj : j < bm w b + 1) : u d j t ≤ q d j t := by have := h5 d hd j hj t ht; /-> this : if neg t = 1 then u d j t ≤ ↑(q d j t) else q d j t = 0 ∨ ↑(q d j t) ≤ u d j t -/ rwa [if_pos n] at this
      have := mul_le_mul (mul_le_mul (g 0 (by omega) i hi) (g 1 (by omega) j hj) (u0 ..) (by positivity)) (g 2 (by omega) l hl) (u0 ..) (by positivity)
      --> this : u 0 i t * u 1 j t * u 2 l t ≤ ↑(q 0 i t) * ↑(q 1 j t) * ↑(q 2 l t)
      rw [e, abs_of_neg c] at this; simp only [up, un, n]; push_cast; /-> this : 281474976710656 * (-cf w (bix w b t) * v 0 i t * v 1 j t * v 2 l t) ≤ ↑(q 0 i t) * ↑(q 1 j t) * ↑(q 2 l t)  ⊢ 0 * ↑(q 0 i t) * ↑(q 1 j t) * ↑(q 2 l t) - 1 * ↑(q 0 i t) * ↑(q 1 j t) * ↑(q 2 l t) ≤ … -/ linarith
    --> c : ¬cf w (bix w b t) < 0
    · have n : neg t = 0 := if_neg c
      have g (d) (hd : d < 3) (j) (hj : j < bm w b + 1) : q d j t ≤ u d j t := by
        have := h5 d hd j hj t ht; rw [if_neg (by omega)] at this
        --> this : q d j t = 0 ∨ ↑(q d j t) ≤ u d j t
        rcases this with z | z
        --> z : q d j t = 0
        · rw [z, Nat.cast_zero]; /-> ⊢ 0 ≤ u d j t -/ exact u0 ..
        --> z : ↑(q d j t) ≤ u d j t
        · exact z
      have := mul_le_mul (mul_le_mul (g 0 (by omega) i hi) (g 1 (by omega) j hj) (by positivity) (u0 ..)) (g 2 (by omega) l hl) (by positivity) (mul_nonneg (u0 ..) (u0 ..))
      --> this : ↑(q 0 i t) * ↑(q 1 j t) * ↑(q 2 l t) ≤ u 0 i t * u 1 j t * u 2 l t
      rw [e, abs_of_nonneg (not_lt.1 c)] at this; simp only [up, un, n]; push_cast; /-> this : ↑(q 0 i t) * ↑(q 1 j t) * ↑(q 2 l t) ≤ 281474976710656 * (cf w (bix w b t) * v 0 i t * v 1 j t * v 2 l t)  ⊢ 1 * ↑(q 0 i t) * ↑(q 1 j t) * ↑(q 2 l t) - 0 * ↑(q 0 i t) * ↑(q 1 j t) * ↑(q 2 l t) ≤ … -/ linarith
  rw [sum_sub_distrib] at k
  --> k : ∑ x ∈ range (bn w b), ↑(up i j x * q 2 l x) - ∑ x ∈ range (bn w b), ↑(un i j x * q 2 l x) ≤ …
  --> ⊢ (long)
  simp only [base, v, show ∀ u k, fan u w b k = far u (sx k) (zz k) (blo w b) (bhi w b) from fun _ _ => rfl] at a k ⊢; /-> a : … ≤ 281474976710656 * (c0 w + ∑ x ∈ range nN, far (cf w x * (1 - ↑(∑ t ∈ range (bn w b), if bix w b t = x then 1 else 0))) (sx x) (zz x) (blo w b) (bhi w b))  ⊢ (long) -/ linarith

section
variable (hF : Facts)
include hF
lemma tree_pos {w} (hw : w < 2) (e : Sw) : 0 ≤ c0 w * ip e e + ∑ k ∈ range nN, cf w k * BV (gg k) e e := by
  obtain ⟨a, b, c, d⟩ := hF.tree w hw
  --> a : 0 < nT w;  b : ∀ k < nN, ∀ d < 3, blo w 0 d + 500 ≤ zz k d ∧ zz k d + 500 ≤ bhi w 0 d
  --> c : 0 ≤ c0 w - ∑ k ∈ range nN, |cf w k| * rexp (-sx k * 250000)
  --> d : ∀ i < nT w, if i < bch w i then bch w i + 1 < nT w ∧ ∀ d < 3, blo w (bch w i) d ≤ blo w i d ∧ bhi w i d ≤ bhi w (bch w i + 1) d ∧ if d = bax w i then blo w (bch w i + 1) d ≤ bhi w (bch w i) d else bhi w i d ≤ bhi w (bch w i) d ∧ blo w (bch w i + 1) d ≤ blo w i d else leaf w i = 1
  have T := tree_ok nN (cf w) sx zz (c0 w) (fun k hk => (hF.sx k hk).le) (nT w) 0 (blo w) (bhi w) (bch w) (bax w) (bm w) (bn w) (bix w) a b c fun i hi => by
    --> i : ℕ;  hi : i < nT w
    --> ⊢ if i < bch w i then bch w i + 1 < nT w ∧ ∀ d < 3, blo w (bch w i) d ≤ blo w i d ∧ bhi w i d ≤ bhi w (bch w i + 1) d ∧ if d = bax w i then blo w (bch w i + 1) d ≤ bhi w (bch w i) d else bhi w i d ≤ bhi w (bch w i) d ∧ blo w (bch w i + 1) d ≤ blo w i d else Leaf nN (cf w) sx zz (c0 w) (blo w i) (bhi w i) (bm w i) (bn w i) (bix w i)
    have h := d i hi
    --> h : if i < bch w i then bch w i + 1 < nT w ∧ ∀ d < 3, blo w (bch w i) d ≤ blo w i d ∧ bhi w i d ≤ bhi w (bch w i + 1) d ∧ if d = bax w i then blo w (bch w i + 1) d ≤ bhi w (bch w i) d else bhi w i d ≤ bhi w (bch w i) d ∧ blo w (bch w i + 1) d ≤ blo w i d else leaf w i = 1
    by_cases e : i < bch w i
    --> e : i < bch w i
    · rw [if_pos e] at h ⊢; exact h
    --> e : ¬i < bch w i
    · rw [if_neg e] at h ⊢; /-> h : leaf w i = 1  ⊢ Leaf nN (cf w) sx zz (c0 w) (blo w i) (bhi w i) (bm w i) (bn w i) (bix w i) -/ exact leaf_nat h
  --> T : ∀ (x : Space), 0 ≤ c0 w + ∑ k ∈ range nN, cf w k * gs (sx k) (pt (zz k)) x
  have I := (HasInt.cmul ⟨int_mul e e, (ip_def e e).symm⟩ (c0 w)).add (HasInt.sum (range nN) fun k _ => (BV_has (gg k) e e).cmul (cf w k))
  --> I : HasInt volume (fun x => c0 w * (e x * e x) + ∑ i ∈ range nN, cf w i * ((gg i) x * e x * e x)) (c0 w * (ip e) e + ∑ i ∈ range nN, cf w i * ((BV (gg i)) e) e)
  rw [← I.2]; refine integral_nonneg fun x => (mul_nonneg (T x) (mul_self_nonneg (e x))).trans_eq ?_
  --> x : Space
  --> ⊢ (c0 w + ∑ k ∈ range nN, cf w k * gs (sx k) (pt (zz k)) x) * (e x * e x) = c0 w * (e x * e x) + ∑ i ∈ range nN, cf w i * ((gg i) x * e x * e x)
  rw [add_mul, sum_mul]; /-> ⊢ c0 w * (e x * e x) + ∑ i ∈ range nN, cf w i * gs (sx i) (pt (zz i)) x * (e x * e x) = … -/ exact congrArg _ (rc fun k hk => by rw [gg, G_apply (hF.sx k hk), zp]; /-> k : ℕ;  hk : k < nN  ⊢ cf w k * gs (sx k) (pt (zz k)) x * (e x * e x) = cf w k * (gs (sx k) (pt (zz k)) x * e x * e x) -/ ring)

lemma crude (e : Sw) : 0 ≤ BV Vp e e + nuu * ip e e + eps * kin e e + ∑ k ∈ range nN, dk k * ip (gg k) e ^ 2 := by
  have a := tree_pos hF (w := 0) (by omega) e
  --> a : 0 ≤ c0 0 * (ip e) e + ∑ k ∈ range nN, cf 0 k * ((BV (gg k)) e) e
  have b (d) := tree_pos hF (w := 1) (by omega) (D d e)
  --> b : ∀ (d : Fin 3), 0 ≤ c0 1 * (ip ((D d) e)) ((D d) e) + ∑ k ∈ range nN, cf 1 k * ((BV (gg k)) ((D d) e)) ((D d) e)
  have v : BV Vp e e = ∑ k ∈ range nV, vv k * BV (gg k) e e := by simp only [BV_ip, Vp, bil_left]
  simp only [c0, cf, if_true, one_ne_zero, if_false, add_mul, sum_add_distrib, ite_mul, zero_mul, neg_mul, sum_neg_distrib] at a b
  --> a : 0 ≤ nuu * (ip e) e + (∑ x ∈ range nN, cc x * ((BV (gg x)) e) e + ∑ x ∈ range nN, if x < nV then vv x * ((BV (gg x)) e) e else 0)
  --> b : ∀ (d : Fin 3), 0 ≤ eps * (ip ((D d) e)) ((D d) e) + -∑ x ∈ range nN, cc x / sx x * ((BV (gg x)) ((D d) e)) ((D d) e)
  rw [sum_pre (by have := hF.sz; omega)] at a
  --> a : 0 ≤ nuu * (ip e) e + (∑ x ∈ range nN, cc x * ((BV (gg x)) e) e + ∑ k ∈ range nV, vv k * ((BV (gg k)) e) e)
  have p : ∑ k ∈ range nN, cc k * BV (gg k) e e ≤ ∑ k ∈ range nN, (dk k * ip (gg k) e ^ 2 + 2⁻¹ * ∑ d, cc k / sx k * BV (gg k) (D d e) (D d e)) :=
    sum_le_sum fun k hk => (mul_le_mul_of_nonneg_left (poincare (hF.sx k (mem_range.1 hk)) (zp k) e) (hF.cc k (mem_range.1 hk))).trans_eq (by
      --> k : ℕ;  hk : k ∈ range nN
      --> ⊢ cc k * ((ip (G (sx k) (zp k))) e ^ 2 / c32 (sx k) + (2 * sx k)⁻¹ * ∑ k_1, (ip ((mul (G (sx k) (zp k))) ((D k_1) e))) ((D k_1) e)) = dk k * (ip (gg k)) e ^ 2 + 2⁻¹ * ∑ d, cc k / sx k * ((BV (gg k)) ((D d) e)) ((D d) e)
      simp only [dk, vol_eq, gg, BV_def, Fin.sum_univ_three]; ring)
  simp only [kin_def, Fin.sum_univ_three, mul_add (cc _ / _), sum_add_distrib, ← mul_sum] at p ⊢
  --> p : … ≤ ∑ x ∈ range nN, dk x * (ip (gg x)) e ^ 2 + 2⁻¹ * (∑ x ∈ range nN, cc x / sx x * ((BV (gg x)) ((D 0) e)) ((D 0) e) + ∑ x ∈ range nN, cc x / sx x * ((BV (gg x)) ((D 1) e)) ((D 1) e) + ∑ x ∈ range nN, cc x / sx x * ((BV (gg x)) ((D 2) e)) ((D 2) e))
  --> ⊢ 0 ≤ ((BV Vp) e) e + nuu * (ip e) e + eps * (2⁻¹ * ((ip ((D 0) e)) ((D 0) e) + (ip ((D 1) e)) ((D 1) e) + (ip ((D 2) e)) ((D 2) e))) + …
  linarith [b 0, b 1, b 2]

lemma ltP {p} (hp : p < nP) : nV + p < nN := by have := hF.sz; /-> this : nV + nP ≤ nF ∧ nF ≤ nN -/ omega
lemma ltV {p} (hp : p < nV) : p < nN := by have := hF.sz; omega
lemma ltF {p} (hp : p < nF) : p < nN := by have := hF.sz; omega
lemma mul_gg {k l} (hk : k < nN) (hl : l < nN) : mul (gg k) (gg l) = kf k l • G (sx k + sx l) (pt (md k l)) := by
  rw [gg, gg, mul_G (hF.sx k hk) (hF.sx l hl), mid_md, dd_eq, kf]
lemma triple {k l} (hk : k < nN) (hl : l < nN) {s : ℝ} (hs : 0 < s) (z : ℕ → ℝ) : ip (G s (pt z)) (mul (gg k) (gg l)) =
    kf k l * ovc (sx k + sx l) * (vol s * ovi (1 / s + 1 / (sx k + sx l)) (z 0 - md k l 0) (z 1 - md k l 1) (z 2 - md k l 2)) := by
  have h := add_pos (hF.sx k hk) (hF.sx l hl)
  --> h : 0 < sx k + sx l
  rw [mul_gg hF hk hl, map_smul, ip_G hs h, pt_pt, smul_eq_mul]; generalize sx k + sx l = p at h
  --> p : ℝ;  h : 0 < p
  --> ⊢ kf k l * ovl s p ((z 0 - md k l 0) ^ 2 + (z 1 - md k l 1) ^ 2 + (z 2 - md k l 2) ^ 2) = kf k l * ovc p * (vol s * ovi (1 / s + 1 / p) (z 0 - md k l 0) (z 1 - md k l 1) (z 2 - md k l 2))
  have : c32 (s + p) = vol s * ovc p * ovc (1 / s + 1 / p) := by
    rw [vol_eq, c32_ovc, c32_ovc, show s + p = s * (p * (1 / s + 1 / p)) by field_simp; ring, ovc_mul hs.le, ovc_mul h.le]; /-> ⊢ π * √π * (ovc s * (ovc p * ovc (1 / s + 1 / p))) = π * √π * ovc s * ovc p * ovc (1 / s + 1 / p) -/ ring
  rw [ovl, this, ovi, ovc.eq_1 (_ + _)]; simp only [← sq]
  --> ⊢ kf k l * (vol s * ovc p * (1 / ((1 / s + 1 / p) * √(1 / s + 1 / p))) * rexp (-(s * p / (s + p)) * …)) = kf k l * ovc p * (vol s * (rexp (-(((z 0 - md k l 0) ^ 2 + (z 1 - md k l 1) ^ 2 + (z 2 - md k l 2) ^ 2) / (1 / s + 1 / p))) / ((1 / s + 1 / p) * √(1 / s + 1 / p))))
  generalize (z 0 - md k l 0) ^ 2 + (z 1 - md k l 1) ^ 2 + (z 2 - md k l 2) ^ 2 = d
  --> d : ℝ
  --> ⊢ kf k l * (… * rexp (-(s * p / (s + p)) * d)) = kf k l * ovc p * (vol s * (rexp (-(d / (1 / s + 1 / p))) / …))
  rw [show -(s * p / (s + p)) * d = -(d / (1 / s + 1 / p)) by field_simp; ring]; /-> ⊢ kf k l * (… * rexp (-(d / (1 / s + 1 / p)))) = … -/ ring
lemma SX_eq (j) {k} (hk : k < nN) : SX j k = ip (gg k) (chi j) := by
  rw [chi, bil_right]; /-> ⊢ SX j k = ∑ i ∈ range nP, Xc j i * (ip (gg k)) (gg (nV + i)) -/ exact rc fun p hp => by rw [ip_gg hF hk (ltP hF hp)]
lemma TX_eq (j) {k} (hk : k < nP) : TX j k = kin (gg (nV + k)) (chi j) := by
  rw [chi, bil_right]; /-> ⊢ TX j k = ∑ i ∈ range nP, Xc j i * (kin (gg (nV + k))) (gg (nV + i)) -/ exact rc fun p hp => by rw [gg, gg, kin_G (hF.sx _ (ltP hF hk)) (hF.sx _ (ltP hF hp)), dd_eq]; /-> p : ℕ;  hp : p < nP  ⊢ Xc j p * TP k p = Xc j p * (sx (nV + k) * sx (nV + p) / (sx (nV + k) + sx (nV + p)) * (3 - 2 * (sx (nV + k) * sx (nV + p) / (sx (nV + k) + sx (nV + p))) * dd (nV + k) (nV + p)) * ovl (sx (nV + k)) (sx (nV + p)) (dd (nV + k) (nV + p))) -/ rfl
lemma VX_eq (j) {k} (hk : k < nN) : VX j k = BV Vp (gg k) (chi j) := by
  rw [chi, bil_right]; refine rc fun p hp => congrArg _ ?_
  --> p : ℕ;  hp : p < nP  ⊢ VB p k = ((BV Vp) (gg k)) (gg (nV + p))
  rw [BV_ip, Vp, bil_left]; simp only [VB, mul_sum]; refine rc fun a ha => ?_
  --> a : ℕ;  ha : a < nV
  --> ⊢ kf k (nV + p) * ovc (sx k + sx (nV + p)) * (V1 a 1 * ovi (V1 a 0 + 1 / (sx k + sx (nV + p))) (zz a 0 - md k (nV + p) 0) (zz a 1 - md k (nV + p) 1) (zz a 2 - md k (nV + p) 2)) = vv a * (ip (gg a)) ((mul (gg k)) (gg (nV + p)))
  rw [gg.eq_1 a, zp, triple hF hk (ltP hF hp) (hF.sx a (ltV hF ha))]; simp only [V1, if_true, one_ne_zero, if_false]; /-> ⊢ … * (vv a * vol (sx a) * ovi (1 / sx a + 1 / (sx k + sx (nV + p))) (zz a 0 - md k (nV + p) 0) (zz a 1 - md k (nV + p) 1) (zz a 2 - md k (nV + p) 2)) = vv a * (kf k (nV + p) * ovc (sx k + sx (nV + p)) * (vol (sx a) * ovi (1 / sx a + 1 / (sx k + sx (nV + p))) (zz a 0 - md k (nV + p) 0) (zz a 1 - md k (nV + p) 1) (zz a 2 - md k (nV + p) 2))) -/ ring
lemma VVX_eq (j) {k} (hk : k < nP) : VVX j k = tau * ip (gg (nV + k)) (chi j) + BV Vq (gg (nV + k)) (chi j) := by
  have v {k l c} (hk : k < nN) (hl : l < nN) (hc : cu c = sx k + sx l) : VV0 k l c = tau * ip (gg k) (gg l) + BV Vq (gg k) (gg l) := by
    rw [ip_gg hF hk hl, BV_ip, Vq, map_sum ip, LinearMap.sum_apply]; simp only [VV0, bil_left, mul_sum (range _)]
    refine congrArg _ (rc fun a ha => rc fun b hb => ?_)
    --> a : ℕ;  ha : a < nV;  b : ℕ;  hb : b < a + 1
    --> ⊢ (kf k l * if vkeep a b = 0 then 0 else V3 c a b * rexp (V2 c a b * (sx a * ((zz a 0 - md k l 0) ^ 2 + (zz a 1 - md k l 1) ^ 2 + (zz a 2 - md k l 2) ^ 2) + sx b * ((zz b 0 - md k l 0) ^ 2 + (zz b 1 - md k l 1) ^ 2 + (zz b 2 - md k l 2) ^ 2)))) = (if vkeep a b = 0 then 0 else vw a b) * (ip (G (sx a + sx b) (pt (md a b)))) ((mul (gg k)) (gg l))
    by_cases h : vkeep a b = 0; /-> h : vkeep a b = 0 -/ · simp [h]
    --> h : ¬vkeep a b = 0
    have a0 := hF.sx a (ltV hF ha); have b0 := hF.sx b (ltV hF (by omega))
    --> a0 : 0 < sx a;  b0 : 0 < sx b
    have p0 := add_pos (hF.sx k hk) (hF.sx l hl)
    --> p0 : 0 < sx k + sx l
    rw [if_neg h, if_neg h, V2, V3, if_pos ⟨hb, h⟩, if_pos ⟨hb, h⟩, hc, mul_gg hF hk hl, map_smul, ip_G (add_pos a0 b0) p0, pt_pt, smul_eq_mul,
      vw, ovl, vol_eq, mul_assoc _ (exp _), ← exp_add]
    generalize sx k + sx l = p at p0; generalize md k l = y
    --> p : ℝ;  p0 : 0 < p;  y : ℕ → ℝ  ⊢ (long)
    rw [show exp _ = kf a b * exp (-((sx a + sx b) * p / (sx a + sx b + p)) * ((md a b 0 - y 0) ^ 2 + (md a b 1 - y 1) ^ 2 + (md a b 2 - y 2) ^ 2)) by
      rw [kf, ← exp_add]; refine congrArg exp (?_ : -(sx a * sx b / (sx a + sx b + p)) * dd a b + -(p / (sx a + sx b + p)) *
        (sx a * ((zz a 0 - y 0) ^ 2 + (zz a 1 - y 1) ^ 2 + (zz a 2 - y 2) ^ 2) + sx b * ((zz b 0 - y 0) ^ 2 + (zz b 1 - y 1) ^ 2 + (zz b 2 - y 2) ^ 2)) = _)
      --> ⊢ … + … = -(sx a * sx b / (sx a + sx b)) * dd a b + … * …
      simp only [dd, md]; field_simp; /-> ⊢ (sx a + sx b) * (-(sx a * sx b * ((zz a 0 - zz b 0) ^ 2 + (zz a 1 - zz b 1) ^ 2 + (zz a 2 - zz b 2) ^ 2)) + -(p * …)) = -(sx a * sx b * (sx a + sx b + p) * ((zz a 0 - zz b 0) ^ 2 + (zz a 1 - zz b 1) ^ 2 + (zz a 2 - zz b 2) ^ 2)) + -(p * ((sx a * zz a 0 + sx b * zz b 0 - (sx a + sx b) * y 0) ^ 2 + (sx a * zz a 1 + sx b * zz b 1 - (sx a + sx b) * y 1) ^ 2 + (sx a * zz a 2 + sx b * zz b 2 - (sx a + sx b) * y 2) ^ 2)) -/ ring]
    --> ⊢ kf k l * (w2 a b * (vv a * vv b) * c32 (sx a + sx b + p) * (kf a b * rexp (-((sx a + sx b) * p / (sx a + sx b + p)) * ((md a b 0 - y 0) ^ 2 + (md a b 1 - y 1) ^ 2 + (md a b 2 - y 2) ^ 2)))) = w2 a b * (vv a * vv b * kf a b) * (kf k l * (c32 (sx a + sx b + p) * rexp (-((sx a + sx b) * p / (sx a + sx b + p)) * ((md a b 0 - y 0) ^ 2 + (md a b 1 - y 1) ^ 2 + (md a b 2 - y 2) ^ 2))))
    ring
  rw [chi, bil_right, bil_right, mul_sum, ← sum_add_distrib]; refine rc fun p hp => ?_
  --> p : ℕ;  hp : p < nP
  --> ⊢ (Xc j p * if p ≤ k then VV k p else VV p k) = tau * (Xc j p * (ip (gg (nV + k))) (gg (nV + p))) + Xc j p * ((BV Vq) (gg (nV + k))) (gg (nV + p))
  by_cases h : p ≤ k
  --> h : p ≤ k
  · rw [if_pos h, VV, if_pos h, v (ltP hF hk) (ltP hF hp) (hF.cls k hk p hp)]; /-> ⊢ Xc j p * (tau * (ip (gg (nV + k))) (gg (nV + p)) + …) = tau * (Xc j p * (ip (gg (nV + k))) (gg (nV + p))) + Xc j p * ((BV Vq) (gg (nV + k))) (gg (nV + p)) -/ ring
  --> h : ¬p ≤ k
  · rw [if_neg h, VV, if_pos (by omega), v (ltP hF hp) (ltP hF hk) (hF.cls p hp k hk), ip_comm, BV_def, ip_mul, ← BV_def]; ring
lemma VV_le (u : Sw) : ip (mul Vp u) (mul Vp u) ≤ tau * ip u u + BV Vq u u := by
  refine HasInt.le ⟨int_mul _ _, rfl⟩ ((HasInt.cmul ⟨int_mul u u, rfl⟩ tau).add (BV_has Vq u u)) fun x => ?_
  --> x : Space  ⊢ ((mul Vp) u) x * ((mul Vp) u) x ≤ tau * (u x * u x) + Vq x * u x * u x
  have : Vp x * Vp x ≤ tau + Vq x := by
    simp only [Vp, Vq, sum_ap, smul_ap, tau, sum_mul_sum, ← sum_add_distrib]
    --> ⊢ ∑ i ∈ range nV, ∑ j ∈ range nV, vv i * (gg i) x * (vv j * (gg j) x) ≤ ∑ x_1 ∈ range nV, ∑ x_2 ∈ range (x_1 + 1), ((if vkeep x_1 x_2 = 0 then |vw x_1 x_2| else 0) + (if vkeep x_1 x_2 = 0 then 0 else vw x_1 x_2) * (G (sx x_1 + sx x_2) (pt (md x_1 x_2))) x)
    rw [tris _ _ fun _ _ _ _ => mul_comm _ _]; refine sum_le_sum fun a ha => sum_le_sum fun b hb => ?_
    --> a : ℕ;  ha : a ∈ range nV;  b : ℕ;  hb : b ∈ range (a + 1)
    --> ⊢ w2 a b * (vv a * (gg a) x * (vv b * (gg b) x)) ≤ (if vkeep a b = 0 then |vw a b| else 0) + (if vkeep a b = 0 then 0 else vw a b) * (G (sx a + sx b) (pt (md a b))) x
    rw [mem_range] at ha hb
    --> ha : a < nV;  hb : b < a + 1
    have a' := ltV hF ha; have b' := ltV hF (p := b) (by omega)
    --> a' : a < nN;  b' : b < nN
    have e := congrArg (· x) (mul_gg hF a' b'); simp only [mul_ap, smul_ap] at e
    --> e : (gg a) x * (gg b) x = kf a b * (G (sx a + sx b) (pt (md a b))) x
    have s := add_pos (hF.sx a a') (hF.sx b b')
    --> s : 0 < sx a + sx b
    rw [mul_mul_mul_comm, e, ← mul_assoc _ (kf a b), ← mul_assoc, ← vw, G_apply s]
    --> ⊢ vw a b * gs (sx a + sx b) (pt (md a b)) x ≤ … + … * gs (sx a + sx b) (pt (md a b)) x
    split_ifs
    --> h✝ : vkeep a b = 0
    --> ⊢ vw a b * gs (sx a + sx b) (pt (md a b)) x ≤ |vw a b| + 0 * gs (sx a + sx b) (pt (md a b)) x
    · nlinarith [gs_pos (sx a + sx b) (pt (md a b)) x, gs_le_one s.le (pt (md a b)) x, le_abs_self (vw a b), abs_nonneg (vw a b)]
    --> h✝ : ¬vkeep a b = 0
    --> ⊢ vw a b * gs (sx a + sx b) (pt (md a b)) x ≤ 0 + vw a b * gs (sx a + sx b) (pt (md a b)) x
    · simp
  simp only [mul_ap]; /-> ⊢ Vp x * u x * (Vp x * u x) ≤ tau * (u x * u x) + Vq x * u x * u x -/ linarith [mul_le_mul_of_nonneg_right this (mul_self_nonneg (u x))]

lemma Del_le (x : ℕ → ℝ) (u F : Sw) (hu : ∑ j ∈ range nP, x j • chi j = u) (hf : ∑ j ∈ range nP, x j • fit j = F) :
    (nuu + kap2) * ip u u + eps * kin u u - BV Vp u u + ∑ k ∈ range nN, dk k * ip (gg k) u ^ 2 + 2 * ip F u +
      kap2⁻¹ * ip (mul Vp u - F) (mul Vp u - F) ≤ ∑ j ∈ range nP, x j ^ 2 := by
  let N (i j : ℕ) := ∑ k ∈ range nF, Fit i k * SF k j
  have e (i j) : Del i j = (nuu + kap2) * ip (chi i) (chi j) + eps * kin (chi i) (chi j) - BV Vp (chi i) (chi j) + kap2⁻¹ * (tau * ip (chi i) (chi j) + BV Vq (chi i) (chi j)) +
      ∑ k ∈ range nN, dk k * (ip (gg k) (chi i) * ip (gg k) (chi j)) + (2 * ip (fit i) (chi j) + kap2⁻¹ * (N i j - 2 * BV Vp (fit i) (chi j))) := by
    refine congrArg₂ _ (congrArg₂ _ ?_ (rc fun k hk => by rw [SX_eq hF i hk, SX_eq hF j hk])) ?_
    --> ⊢ ∑ p ∈ range nP, Xc i p * ((nuu + kap2) * SX j (nV + p) + eps * TX j p - VX j (nV + p) + VVX j p / kap2) = …
    · simp only [chi.eq_1 i, bil_left, mul_sum, ← sum_add_distrib, ← sum_sub_distrib]
      --> ⊢ … = ∑ x ∈ range nP, ((nuu + kap2) * (Xc i x * (ip (gg (nV + x))) (chi j)) + eps * (Xc i x * (kin (gg (nV + x))) (chi j)) - Xc i x * ((BV Vp) (gg (nV + x))) (chi j) + kap2⁻¹ * (tau * (Xc i x * (ip (gg (nV + x))) (chi j)) + Xc i x * ((BV Vq) (gg (nV + x))) (chi j)))
      exact rc fun p hp => by rw [SX_eq hF j (ltP hF hp), TX_eq hF j hp, VX_eq hF j (ltP hF hp), VVX_eq hF j hp]; /-> p : ℕ;  hp : p < nP  ⊢ (long) -/ ring
    --> ⊢ ∑ k ∈ range nF, Fit i k * (2 * SX j k + (SF k j - 2 * VX j k) / kap2) = 2 * (ip (fit i)) (chi j) + …
    · simp only [fit.eq_1 i, N, bil_left, mul_sum, ← sum_add_distrib, ← sum_sub_distrib]
      --> ⊢ … = ∑ x ∈ range nF, (2 * (Fit i x * (ip (gg x)) (chi j)) + kap2⁻¹ * (Fit i x * SF x j - 2 * (Fit i x * ((BV Vp) (gg x)) (chi j))))
      exact rc fun p hp => by rw [SX_eq hF j (ltF hF hp), VX_eq hF j (ltF hF hp)]; /-> p : ℕ;  hp : p < nF  ⊢ Fit i p * (2 * (ip (gg p)) (chi j) + (SF p j - 2 * ((BV Vp) (gg p)) (chi j)) / kap2) = 2 * (Fit i p * (ip (gg p)) (chi j)) + kap2⁻¹ * (Fit i p * SF p j - 2 * (Fit i p * ((BV Vp) (gg p)) (chi j))) -/ ring
  have n (i j) : ip (fit i) (fit j) = 2⁻¹ * (N i j + N j i) := by
    rw [fit, fit, ← bf_bil, bf_congr fun k hk l hl => ip_gg hF (ltF hF hk) (ltF hF hl), bf_tri _ _ S_comm, div_eq_inv_mul]
    --> ⊢ 2⁻¹ * (∑ i_1 ∈ range nF, Fit i i_1 * ∑ j_1 ∈ range (i_1 + 1), w2 i_1 j_1 * (S i_1 j_1 * Fit j j_1) + ∑ i_1 ∈ range nF, Fit j i_1 * ∑ j ∈ range (i_1 + 1), w2 i_1 j * (S i_1 j * Fit i j)) = 2⁻¹ * (N i j + N j i)
    simp only [tri2, N, SF]
  have n' : bf nP nP N x x = ip F F := by rw [← hf, ← bf_bil]; simp only [n, bf_cmul, bf_add]; rw [bf_T N]; /-> ⊢ bf nP nP N x x = 2⁻¹ * (bf nP nP N x x + bf nP nP N x x) -/ ring
  have p : 0 ≤ bf nP nP (fun i j => (if i = j then 1 else 0) - Del i j) x x := hF.del x
  have g (k) : ∑ i ∈ range nP, ip (gg k) (chi i) * x i = ip (gg k) u := by rw [← hu, bil_right]; /-> ⊢ ∑ i ∈ range nP, (ip (gg k)) (chi i) * x i = ∑ i ∈ range nP, x i * (ip (gg k)) (chi i) -/ sring
  clear_value N
  simp only [e, bf_add, bf_sub, bf_cmul, bf_sum, bf_bil, bf_diag, hu, hf, n', one_mul] at p
  --> p : 0 ≤ ∑ x_1 ∈ range nP, x x_1 ^ 2 - ((nuu + kap2) * (ip u) u + eps * (kin u) u - ((BV Vp) u) u + kap2⁻¹ * (tau * (ip u) u + ((BV Vq) u) u) + ∑ x_1 ∈ range nN, dk x_1 * bf nP nP (fun i j => (ip (gg x_1)) (chi i) * (ip (gg x_1)) (chi j)) x x + (2 * (ip F) u + kap2⁻¹ * ((ip F) F - 2 * ((BV Vp) F) u)))
  simp only [bf_one, g, ← sq] at p
  --> p : 0 ≤ ∑ x_1 ∈ range nP, x x_1 ^ 2 - (… + ∑ x ∈ range nN, dk x * (ip (gg x)) u ^ 2 + …)
  have v := mul_le_mul_of_nonneg_left (VV_le hF u) (inv_pos.2 hF.pr.2.2.1).le
  --> v : kap2⁻¹ * (ip ((mul Vp) u)) ((mul Vp) u) ≤ kap2⁻¹ * (tau * (ip u) u + ((BV Vq) u) u)
  rw [BV_def Vp F, ip_mul] at p
  --> p : 0 ≤ ∑ x_1 ∈ range nP, x x_1 ^ 2 - (… + (2 * (ip F) u + kap2⁻¹ * ((ip F) F - 2 * (ip ((mul Vp) u)) F)))
  simp only [map_sub, LinearMap.sub_apply, ip_comm F (mul Vp u)]; /-> ⊢ … + kap2⁻¹ * ((ip ((mul Vp) u)) ((mul Vp) u) - (ip ((mul Vp) u)) F - ((ip ((mul Vp) u)) F - (ip F) F)) ≤ ∑ j ∈ range nP, x j ^ 2 -/ linarith

theorem onebody (f : Sw) : AA f f + ∑ j ∈ range nP, (∑ k ∈ range nE, Lin j k * mo f k) ^ 2 - ∑ k ∈ range nN, dk k * ip (gg k) f ^ 2 ≤
    (1 - 336 * eta) * kin f f + ip (mul Vp f) f + (nuu + kap + kap2) * ip f f := by
  obtain ⟨-, -, k2, a0, -⟩ := hF.pr
  --> k2 : 0 < kap2;  a0 : 0 < alp
  obtain ⟨x, hx⟩ : ∃ x : ℕ → ℝ, ∀ j, ∑ k ∈ range nE, Lin j k * mo f k = x j := ⟨_, fun _ => rfl⟩
  have l (j) (hj : j < nP) : x j = ∑ k ∈ range nN, dk k * (ip (gg k) (chi j) * ip (gg k) f) + ip (fit j) f + (nuu + kap2) * ip (chi j) f + eps * kin (chi j) f := by
    rw [← hx, mo_sum, rc (n := nN) fun k hk => by rw [Lin, if_pos hk, SX_eq hF j hk]]
    --> ⊢ ∑ i ∈ range nN, ((dk i * (ip (gg i)) (chi j) + if i < nF then Fit j i else 0) + if i < nV + nP then if i < nV then 0 else (nuu + kap2 - eps / alp * kap) * Xc j (i - nV) else 0) * (ip (gg i)) f + ∑ j_1 ∈ range nP, Lin j (nN + j_1) * (AA (chi j_1)) f = …
    simp only [add_mul, sum_add_distrib, ite_mul, zero_mul, sum_pre hF.sz.2, sum_pre (hF.sz.1.trans hF.sz.2)]
    --> ⊢ (∑ x ∈ range nN, dk x * (ip (gg x)) (chi j) * (ip (gg x)) f + ∑ k ∈ range nF, Fit j k * (ip (gg k)) f + ∑ k ∈ range (nV + nP), if k < nV then 0 else (nuu + kap2 - eps / alp * kap) * Xc j (k - nV) * (ip (gg k)) f) + … = … + (nuu * (ip (chi j)) f + kap2 * (ip (chi j)) f) + eps * (kin (chi j)) f
    rw [sum_range_add, sum_eq_zero (s := range nV) fun k hk => if_pos (mem_range.1 hk), ← bil_left ip (range nF), ← fit]
    --> ⊢ … + (ip (fit j)) f + (0 + ∑ x ∈ range nP, if nV + x < nV then 0 else (nuu + kap2 - eps / alp * kap) * Xc j (nV + x - nV) * (ip (gg (nV + x))) f) + … = …
    simp [Lin, hj, mul_assoc, ← mul_sum, -map_sum]
    --> ⊢ ∑ x ∈ range nN, dk x * ((ip (gg x)) (chi j) * (ip (gg x)) f) + (ip (fit j)) f + (nuu + kap2 - eps / alp * kap) * ∑ i ∈ range nP, Xc j i * (ip (gg (nV + i))) f + eps / alp * (AA (chi j)) f = …
    rw [← bil_left, ← chi, AA_def]; field_simp; /-> ⊢ (∑ x ∈ range nN, dk x * (ip (gg x)) (chi j) * (ip (gg x)) f + (ip (fit j)) f) * alp + ((nuu + kap2) * alp - eps * kap) * (ip (chi j)) f + eps * (alp * (kin (chi j)) f + kap * (ip (chi j)) f) = alp * (∑ x ∈ range nN, dk x * (ip (gg x)) (chi j) * (ip (gg x)) f + (ip (fit j)) f + (nuu + kap2) * (ip (chi j)) f + eps * (kin (chi j)) f) -/ ring
  obtain ⟨u, hu⟩ : ∃ u, ∑ j ∈ range nP, x j • chi j = u := ⟨_, rfl⟩
  obtain ⟨F, hf⟩ : ∃ u, ∑ j ∈ range nP, x j • fit j = u := ⟨_, rfl⟩
  have d := Del_le hF x u F hu hf
  --> d : (nuu + kap2) * (ip u) u + eps * (kin u) u - ((BV Vp) u) u + ∑ k ∈ range nN, dk k * (ip (gg k)) u ^ 2 + 2 * (ip F) u + kap2⁻¹ * (ip ((mul Vp) u - F)) ((mul Vp) u - F) ≤ ∑ j ∈ range nP, x j ^ 2
  have s : ∑ j ∈ range nP, x j ^ 2 = ∑ k ∈ range nN, dk k * (ip (gg k) u * ip (gg k) f) + ip F f + (nuu + kap2) * ip u f + eps * kin u f := by
    simp only [← hu, ← hf, bil_left, bil_right, sum_mul, mul_sum]; rw [sum_comm]; simp only [← sum_add_distrib]
    --> ⊢ ∑ j ∈ range nP, x j ^ 2 = ∑ x_1 ∈ range nP, (∑ x_2 ∈ range nN, dk x_2 * (x x_1 * (ip (gg x_2)) (chi x_1) * (ip (gg x_2)) f) + x x_1 * (ip (fit x_1)) f + (nuu + kap2) * (x x_1 * (ip (chi x_1)) f) + eps * (x x_1 * (kin (chi x_1)) f))
    refine rc fun j hj => ?_
    --> j : ℕ;  hj : j < nP
    --> ⊢ x j ^ 2 = ∑ x_1 ∈ range nN, dk x_1 * (x j * (ip (gg x_1)) (chi j) * (ip (gg x_1)) f) + x j * (ip (fit j)) f + (nuu + kap2) * (x j * (ip (chi j)) f) + eps * (x j * (kin (chi j)) f)
    rw [sq]; nth_rw 2 [l j hj]; simp only [mul_assoc, mul_left_comm (dk _) (x j), ← mul_sum]; /-> ⊢ x j * (∑ k ∈ range nN, dk k * ((ip (gg k)) (chi j) * (ip (gg k)) f) + (ip (fit j)) f + (nuu + kap2) * (ip (chi j)) f + eps * (kin (chi j)) f) = x j * ∑ i ∈ range nN, dk i * ((ip (gg i)) (chi j) * (ip (gg i)) f) + x j * (ip (fit j)) f + … + eps * (x j * (kin (chi j)) f) -/ ring
  have c := crude hF (f - u)
  --> c : 0 ≤ ((BV Vp) (f - u)) (f - u) + nuu * (ip (f - u)) (f - u) + eps * (kin (f - u)) (f - u) + ∑ k ∈ range nN, dk k * (ip (gg k)) (f - u) ^ 2
  have q : ∑ k ∈ range nN, dk k * ip (gg k) (f - u) ^ 2 = ∑ k ∈ range nN, dk k * ip (gg k) f ^ 2 + ∑ k ∈ range nN, dk k * ip (gg k) u ^ 2 -
      2 * ∑ k ∈ range nN, dk k * (ip (gg k) u * ip (gg k) f) := by simp only [map_sub, mul_sum, ← sum_add_distrib, ← sum_sub_distrib]; /-> ⊢ ∑ x ∈ range nN, dk x * ((ip (gg x)) f - (ip (gg x)) u) ^ 2 = ∑ x ∈ range nN, (dk x * (ip (gg x)) f ^ 2 + dk x * (ip (gg x)) u ^ 2 - 2 * (dk x * ((ip (gg x)) u * (ip (gg x)) f))) -/ sring
  have r (e ρ : Sw) : 0 ≤ kap2 * ip e e - 2 * ip ρ e + kap2⁻¹ * ip ρ ρ := by
    refine (mul_nonneg k2.le (ip_nonneg (e - kap2⁻¹ • ρ))).trans_eq ?_
    --> ⊢ kap2 * (ip (e - kap2⁻¹ • ρ)) (e - kap2⁻¹ • ρ) = kap2 * (ip e) e - 2 * (ip ρ) e + kap2⁻¹ * (ip ρ) ρ
    simp only [map_sub, map_smul, LinearMap.sub_apply, LinearMap.smul_apply, smul_eq_mul, ip_comm e ρ]; field_simp; /-> ⊢ kap2 * (kap2 * (ip e) e - (ip ρ) e) - (kap2 * (ip ρ) e - (ip ρ) ρ) = kap2 * (kap2 * (ip e) e - (ip ρ) e * 2) + (ip ρ) ρ -/ ring
  have r := r (u - f) (mul Vp u - F)
  --> r : 0 ≤ kap2 * (ip (u - f)) (u - f) - 2 * (ip ((mul Vp) u - F)) (u - f) + kap2⁻¹ * (ip ((mul Vp) u - F)) ((mul Vp) u - F)
  generalize ip (mul Vp u - F) (mul Vp u - F) = R at r d
  --> R : ℝ;  r : 0 ≤ kap2 * (ip (u - f)) (u - f) - 2 * (ip ((mul Vp) u - F)) (u - f) + kap2⁻¹ * R
  --> d : … + kap2⁻¹ * R ≤ ∑ j ∈ range nP, x j ^ 2
  rw [q] at c
  --> c : 0 ≤ … + (∑ k ∈ range nN, dk k * (ip (gg k)) f ^ 2 + ∑ k ∈ range nN, dk k * (ip (gg k)) u ^ 2 - 2 * ∑ k ∈ range nN, dk k * ((ip (gg k)) u * (ip (gg k)) f))
  simp only [map_sub, LinearMap.sub_apply, BV_def, ip_comm f u, kin_comm f u, ip_mul Vp f u] at c r d
  --> d : … - (ip ((mul Vp) u)) u + … + 2 * (ip F) u + kap2⁻¹ * R ≤ ∑ j ∈ range nP, x j ^ 2
  --> c : 0 ≤ (ip ((mul Vp) f)) f - (ip ((mul Vp) u)) f - ((ip ((mul Vp) u)) f - (ip ((mul Vp) u)) u) + nuu * ((ip f) f - (ip u) f - ((ip u) f - (ip u) u)) + eps * ((kin f) f - (kin u) f - ((kin u) f - (kin u) u)) + …
  --> r : 0 ≤ kap2 * ((ip u) u - (ip u) f - ((ip u) f - (ip f) f)) - 2 * ((ip ((mul Vp) u)) u - (ip F) u - ((ip ((mul Vp) u)) f - (ip F) f)) + kap2⁻¹ * R
  simp only [hx, AA_def, alp]; /-> ⊢ (1 - eps - 336 * eta) * (kin f) f + kap * (ip f) f + ∑ x_1 ∈ range nP, x x_1 ^ 2 - … ≤ … -/ linarith

omit hF in
lemma Gp_comm (k l) : Gp k l = Gp l k := by simp only [Gp, dd_comm k, add_comm (G1 k 0), mul_comm (G1 k 1)]
lemma Gx_hi (i j) : Gx (nN + i) (nN + j) = AA (chi i) (chi j) := by
  rw [chi.eq_1 i, bil_left]; simp [Gx]
  --> ⊢ ∑ x ∈ range nP, Xc i x * (alp * TX j x + kap * SX j (nV + x)) = ∑ i_1 ∈ range nP, Xc i i_1 * (AA (gg (nV + i_1))) (chi j)
  exact rc fun p hp => by rw [AA_def, TX_eq hF j hp, SX_eq hF j (ltP hF hp)]
lemma Gx_comm (i j) : Gx i j = Gx j i := by
  by_cases a : i < nN <;> by_cases b : j < nN
  --> a : i < nN;  b : j < nN
  · simp [Gx, a, b, Gp_comm i]
  --> a : i < nN;  b : ¬j < nN
  · simp [Gx, a, b]
  --> a : ¬i < nN;  b : j < nN
  · simp [Gx, a, b]
  --> a : ¬i < nN;  b : ¬j < nN
  · obtain ⟨i, rfl⟩ := Nat.exists_eq_add_of_le (not_lt.1 a); obtain ⟨j, rfl⟩ := Nat.exists_eq_add_of_le (not_lt.1 b)
    --> a : ¬nN + i < nN;  b : ¬nN + j < nN  ⊢ Gx (nN + i) (nN + j) = Gx (nN + j) (nN + i)
    rw [Gx_hi hF, Gx_hi hF, AA_comm]

theorem dual (f : Sw) (y : ℕ → ℝ) : 2 * ∑ k ∈ range nE, y k * mo f k - bf nE nE Gx y y ≤ AA f f := by
  obtain ⟨-, k0, -, a0, -⟩ := hF.pr
  --> k0 : 0 < kap;  a0 : 0 < alp
  obtain ⟨u, hu⟩ : ∃ u, ∑ j ∈ range nP, y (nN + j) • chi j = u := ⟨_, rfl⟩
  have Y := yukawa nN (nY + 1) sx y zp (G2 · 1) (G2 · 0) alp kap a0 k0 hF.sx (fun j _ => by
    --> j : ℕ;  x✝ : j < nY + 1  ⊢ 0 ≤ G2 j 0
    simp only [G2, if_true]; split_ifs with h
    --> h : j < nY  ⊢ 0 ≤ 2 * alp * ty j
    · have := hF.ty j h; /-> this : 0 ≤ ty j -/ positivity
    --> h : ¬j < nY  ⊢ 0 ≤ 0
    · rfl) (fun q hq => by
    --> q : ℝ;  hq : 0 ≤ q  ⊢ 1 / (2 * alp * q + kap) ≤ ∑ j ∈ range (nY + 1), G2 j 1 * rexp (-G2 j 0 * q)
    have := (((Low.sum nY fun j hj => Low.ex (cy j) (hF.ty j hj)).add (Low.inv (-1))).add (Low.const (cy nY))).check
      (grid kap) nQ hF.nQ (fun _ => by unfold grid; positivity) hF.k3.1 hF.k3.2 (2 * alp * q + kap) (by simp [grid]; /-> ⊢ 0 ≤ 2 * alp * q -/ positivity)
    --> this : 0 ≤ ∑ j ∈ range nY, cy j * rexp (-ty j * (2 * alp * q + kap)) + -1 * (1 / (2 * alp * q + kap)) + cy nY
    rw [sum_range_succ, rc (g := fun j => cy j * exp (-ty j * (2 * alp * q + kap))) fun j hj => by
      --> j : ℕ;  hj : j < nY  ⊢ G2 j 1 * rexp (-G2 j 0 * q) = cy j * rexp (-ty j * (2 * alp * q + kap))
      simp only [G2, hj, if_true, one_ne_zero, if_false, mul_assoc, ← exp_add]; congr 2; /-> ⊢ -ty j * kap + -(2 * (alp * ty j)) * q = -ty j * (2 * (alp * q) + kap) -/ ring]
    --> ⊢ 1 / (2 * alp * q + kap) ≤ ∑ i ∈ range nY, cy i * rexp (-ty i * (2 * alp * q + kap)) + G2 nY 1 * rexp (-G2 nY 0 * q)
    simp only [G2, lt_irrefl, if_true, one_ne_zero, if_false, neg_zero, zero_mul, exp_zero]; linarith) (f - u)
  --> Y : 2 * (ip (∑ k ∈ range nN, y k • G (sx k) (zp k))) (f - u) ≤ alp * (kin (f - u)) (f - u) + kap * (ip (f - u)) (f - u) + ∑ k ∈ range nN, ∑ l ∈ range nN, (y k * ∑ j ∈ range (nY + 1), G2 j 1 * heat (sx k) (sx l) (G2 j 0) (‖zp k - zp l‖ ^ 2)) * y l
  have e : ∑ k ∈ range nN, ∑ l ∈ range nN, y k * (∑ j ∈ range (nY + 1), G2 j 1 * heat (sx k) (sx l) (G2 j 0) (‖zp k - zp l‖ ^ 2)) * y l = bf nN nN Gx y y :=
    rc fun k hk => rc fun l hl => by
      --> k : ℕ;  hk : k < nN;  l : ℕ;  hl : l < nN
      --> ⊢ (y k * ∑ j ∈ range (nY + 1), G2 j 1 * heat (sx k) (sx l) (G2 j 0) (‖zp k - zp l‖ ^ 2)) * y l = y k * Gx k l * y l
      rw [Gx, if_pos hk, if_pos hl]; congr 2
      --> ⊢ ∑ j ∈ range (nY + 1), G2 j 1 * heat (sx k) (sx l) (G2 j 0) (‖zp k - zp l‖ ^ 2) = Gp k l
      simp only [Gp, mul_sum, dd_eq, heat, G1, if_true, one_ne_zero, if_false, vol_eq]; refine rc fun j _ => ?_
      --> j : ℕ;  x✝ : j < nY + 1
      --> ⊢ G2 j 1 * (c32 (sx k) * c32 (sx l) * (c32 (π ^ 2 * (1 / sx k + 1 / sx l + G2 j 0)) * rexp (-dd k l / (1 / sx k + 1 / sx l + G2 j 0)))) = c32 (sx k) * c32 (sx l) * cpi * (G2 j 1 * ht (1 / sx k + 1 / sx l + G2 j 0) (-dd k l))
      generalize 1 / sx k + 1 / sx l + G2 j 0 = w
      --> w : ℝ
      --> ⊢ G2 j 1 * (c32 (sx k) * c32 (sx l) * (c32 (π ^ 2 * w) * rexp (-dd k l / w))) = c32 (sx k) * c32 (sx l) * cpi * (G2 j 1 * ht w (-dd k l))
      have : π * √π * ovc π = 1 := mul_one_div_cancel (by positivity)
      rw [c32_ovc (_ * _), ovc_mul (sq_nonneg _), sq, ovc_mul pi_pos.le, ← mul_assoc (π * √π), ← mul_assoc (π * √π), this, cpi, PI, ovc.eq_1 w]
      --> ⊢ G2 j 1 * (c32 (sx k) * c32 (sx l) * (1 * ovc π * (1 / (w * √w)) * rexp (-dd k l / w))) = c32 (sx k) * c32 (sx l) * ovc π * (G2 j 1 * ht w (-dd k l))
      simp only [ht, one_div, sqrt_inv, div_eq_mul_inv (-dd k l)]; /-> ⊢ G2 j 1 * (c32 (sx k) * c32 (sx l) * (1 * ovc π * (w * √w)⁻¹ * rexp (-dd k l * w⁻¹))) = c32 (sx k) * c32 (sx l) * ovc π * (G2 j 1 * (rexp (-dd k l * w⁻¹) * (w⁻¹ * (√w)⁻¹))) -/ ring
  have b : bf nE nE Gx y y = bf nN nN Gx y y + bf nN nP (fun k j => Gx k (nN + j)) y (fun j => y (nN + j)) +
      (bf nP nN (fun j k => Gx k (nN + j)) (fun j => y (nN + j)) y + bf nP nP (fun i j => AA (chi i) (chi j)) (fun j => y (nN + j)) (fun j => y (nN + j))) := by
    unfold bf; rw [nE, sum_range_add]; simp only [sum_range_add, sum_add_distrib, Gx_hi hF]
    congr 2; /-> ⊢ ∑ x ∈ range nP, ∑ j ∈ range nN, y (nN + x) * Gx (nN + x) j * y j = ∑ x ∈ range nP, ∑ x_1 ∈ range nN, y (nN + x) * Gx x_1 (nN + x) * y x_1 -/ exact rc fun j _ => rc fun k _ => by rw [Gx_comm hF]
  rw [bf_T fun k j => Gx k (nN + j), bf_congr (n := nN) (m := nP) (B := fun k j => ip (gg k) (chi j)) fun k hk j _ => by simp [Gx, hk, SX_eq hF j hk],
    bf_bil, bf_bil, hu] at b
  --> b : bf nE nE Gx y y = bf nN nN Gx y y + (ip (∑ i ∈ range nN, y i • gg i)) u + ((ip (∑ i ∈ range nN, y i • gg i)) u + (AA u) u)
  rw [e, ← AA_def] at Y
  --> Y : 2 * (ip (∑ k ∈ range nN, y k • G (sx k) (zp k))) (f - u) ≤ (AA (f - u)) (f - u) + bf nN nN Gx y y
  rw [mo_sum, ← bil_left, ← bil_left, hu, b]
  --> ⊢ 2 * ((ip (∑ i ∈ range nN, y i • gg i)) f + (AA u) f) - (bf nN nN Gx y y + (ip (∑ i ∈ range nN, y i • gg i)) u + ((ip (∑ i ∈ range nN, y i • gg i)) u + (AA u) u)) ≤ (AA f) f
  simp only [map_sub, LinearMap.sub_apply, AA_comm f u, ← gg.eq_1] at Y; /-> Y : 2 * ((ip (∑ x ∈ range nN, y x • gg x)) f - (ip (∑ x ∈ range nN, y x • gg x)) u) ≤ (AA f) f - (AA u) f - ((AA u) f - (AA u) u) + bf nN nN Gx y y -/ linarith
end
end Sol
end

/-! ## The final matrix inequality -/
noncomputable section
namespace Sol
open MeasureTheory Real Finset
open Numerics

lemma e63_eq : e63 = 1 / 9223372036854775808 := rfl
lemma fl_ok (x : ℝ) (k : ℕ) : ∀ n : ℕ, n ≤ x → x ≤ n + 2 ^ k → fl x n (2 ^ k / 2) ≤ x ∧ x ≤ fl x n (2 ^ k / 2) + 1 := by
  induction k with
  --> ⊢ ∀ (n : ℕ), ↑n ≤ x → x ≤ ↑n + 2 ^ 0 → ↑(fl x n (2 ^ 0 / 2)) ≤ x ∧ x ≤ ↑(fl x n (2 ^ 0 / 2)) + 1
  | zero => intro n a b; rw [fl]; /-> n : ℕ;  a : ↑n ≤ x;  b : x ≤ ↑n + 2 ^ 0  ⊢ ↑(if 2 ^ 0 / 2 = 0 then n else fl x (if ↑(n + 2 ^ 0 / 2) < x then n + 2 ^ 0 / 2 else n) (2 ^ 0 / 2 / 2)) ≤ x ∧ x ≤ ↑(if 2 ^ 0 / 2 = 0 then n else fl x (if ↑(n + 2 ^ 0 / 2) < x then n + 2 ^ 0 / 2 else n) (2 ^ 0 / 2 / 2)) + 1 -/ simpa using ⟨a, by simpa using b⟩
  | succ k ih =>
    --> ih : ∀ (n : ℕ), ↑n ≤ x → x ≤ ↑n + 2 ^ k → ↑(fl x n (2 ^ k / 2)) ≤ x ∧ x ≤ ↑(fl x n (2 ^ k / 2)) + 1
    --> ⊢ ∀ (n : ℕ), ↑n ≤ x → x ≤ ↑n + 2 ^ (k + 1) → ↑(fl x n (2 ^ (k + 1) / 2)) ≤ x ∧ x ≤ ↑(fl x n (2 ^ (k + 1) / 2)) + 1
    intro n a b
    --> n : ℕ;  a : ↑n ≤ x;  b : x ≤ ↑n + 2 ^ (k + 1)
    rw [show 2 ^ (k + 1) / 2 = 2 ^ k by omega, fl, if_neg (by positivity)]
    --> ⊢ ↑(fl x (if ↑(n + 2 ^ k) < x then n + 2 ^ k else n) (2 ^ k / 2)) ≤ x ∧ x ≤ ↑(fl x (if ↑(n + 2 ^ k) < x then n + 2 ^ k else n) (2 ^ k / 2)) + 1
    rw [pow_succ] at b
    --> b : x ≤ ↑n + 2 ^ k * 2
    split_ifs with h <;> apply ih <;> push_cast at h ⊢ <;> linarith
lemma rnd_ok {x : ℝ} (h : |x| ≤ 0.99) : |x - unq (rnd x)| ≤ e63 ∧ |unq (rnd x)| ≤ 1 := by
  rw [abs_le] at h
  --> h : -0.99 ≤ x ∧ x ≤ 0.99
  have := fl_ok ((x + 1) * B63 + 0.4142135) 64 0 (by rw [B63]; push_cast; linarith) (by rw [B63]; push_cast; /-> ⊢ (x + 1) * 9223372036854775808 + 0.4142135 ≤ 0 + 2 ^ 64 -/ linarith)
  --> this : ↑(fl ((x + 1) * B63 + 0.4142135) 0 (2 ^ 64 / 2)) ≤ (x + 1) * B63 + 0.4142135 ∧ (x + 1) * B63 + 0.4142135 ≤ ↑(fl ((x + 1) * B63 + 0.4142135) 0 (2 ^ 64 / 2)) + 1
  rw [show 2 ^ 64 / 2 = 9223372036854775808 by norm_num, ← rnd, B63] at this
  --> this : ↑(rnd x) ≤ (x + 1) * 9223372036854775808 + 0.4142135 ∧ (x + 1) * 9223372036854775808 + 0.4142135 ≤ ↑(rnd x) + 1
  rw [abs_le, abs_le, unq, e63_eq]; /-> ⊢ (-(1 / 9223372036854775808) ≤ x - (↑(rnd x) * (1 / 9223372036854775808) - 1) ∧ x - (↑(rnd x) * (1 / 9223372036854775808) - 1) ≤ 1 / 9223372036854775808) ∧ -1 ≤ ↑(rnd x) * (1 / 9223372036854775808) - 1 ∧ ↑(rnd x) * (1 / 9223372036854775808) - 1 ≤ 1 -/ refine ⟨⟨?_, ?_⟩, ?_, ?_⟩ <;> linarith
lemma unq_mid : unq 9223372036854775808 = 0 := by rw [unq, e63_eq]; /-> ⊢ ↑9223372036854775808 * (1 / 9223372036854775808) - 1 = 0 -/ norm_num
def pa (g h : ℕ) : ℕ := g / 274877906944 * (h / 274877906944) + 2251799813685248 - 33554432 * (g / 274877906944 + h / 274877906944)
def pb (g h : ℕ) : ℕ := g / 274877906944 * (h % 274877906944) / 8192 + g % 274877906944 * (h / 274877906944) / 8192 +
  g % 274877906944 / 64 * (h % 274877906944 / 64) / 549755813888 + 2251799813685248 - 4096 * (g % 274877906944 + h % 274877906944)
lemma div_real (x d : ℕ) (hd : 0 < d) : (d : ℝ) * (x / d : ℕ) ≤ x ∧ (x : ℝ) ≤ d * (x / d : ℕ) + d := by
  have := Nat.div_add_mod x d; have := Nat.mod_lt x hd
  constructor <;> norm_cast <;> omega
lemma prod_ok {g h : ℕ} (a : |unq g| ≤ 1) (b : |unq h| ≤ 1) : |fin (pa g h) (pb g h) - bias / 8 - unq g * unq h| ≤ 4 * e75 := by
  have sp {g : ℕ} (a : |unq g| ≤ 1) : (g : ℝ) = 274877906944 * (g / 274877906944 : ℕ) + (g % 274877906944 : ℕ) ∧
      ((g / 274877906944 : ℕ) : ℝ) ≤ 67108864 ∧ ((g % 274877906944 : ℕ) : ℝ) ≤ 274877906944 := by
    have e : (g : ℝ) = 274877906944 * (g / 274877906944 : ℕ) + (g % 274877906944 : ℕ) := by exact_mod_cast (Nat.div_add_mod g 274877906944).symm
    have := (div_real g 274877906944 (by norm_num)); push_cast at this
    --> this : 274877906944 * ↑(g / 274877906944) ≤ ↑g ∧ ↑g ≤ 274877906944 * ↑(g / 274877906944) + 274877906944
    rw [abs_le, unq, e63_eq] at a
    --> a : -1 ≤ ↑g * (1 / 9223372036854775808) - 1 ∧ ↑g * (1 / 9223372036854775808) - 1 ≤ 1
    exact ⟨e, by linarith, by linarith⟩
  obtain ⟨g1, g2, g3⟩ := sp a; obtain ⟨h1, h2, h3⟩ := sp b
  --> g1 : ↑g = 274877906944 * ↑(g / 274877906944) + ↑(g % 274877906944)
  --> g2 : ↑(g / 274877906944) ≤ 67108864;  g3 : ↑(g % 274877906944) ≤ 274877906944
  --> h1 : ↑h = 274877906944 * ↑(h / 274877906944) + ↑(h % 274877906944)
  --> h2 : ↑(h / 274877906944) ≤ 67108864;  h3 : ↑(h % 274877906944) ≤ 274877906944
  rw [unq, unq, g1, h1, fin, pa, pb, bias, e75, e63_eq]
  clear g1 h1 sp a b
  generalize g / 274877906944 = a at *; generalize g % 274877906944 = b at *
  --> a : ℕ;  g2 : ↑a ≤ 67108864;  b : ℕ;  g3 : ↑b ≤ 274877906944  ⊢ (long)
  generalize h / 274877906944 = c at *; generalize h % 274877906944 = d at *
  --> c : ℕ;  h2 : ↑c ≤ 67108864;  d : ℕ;  h3 : ↑d ≤ 274877906944
  --> ⊢ |(↑(a * c + 2251799813685248 - 33554432 * (a + c)) * 33554432 + ↑(a * d / 8192 + b * c / 8192 + b / 64 * (d / 64) / 549755813888 + 2251799813685248 - 4096 * (b + d))) * (1 / 9223372036854775808 / 4096) - (8 + 1 / 2097152) / 8 - ((274877906944 * ↑a + ↑b) * (1 / 9223372036854775808) - 1) * ((274877906944 * ↑c + ↑d) * (1 / 9223372036854775808) - 1)| ≤ 4 * (1 / 9223372036854775808 / 4096)
  have n (x : ℕ) := x.cast_nonneg (α := ℝ)
  --> n : ∀ (x : ℕ), 0 ≤ ↑x
  have d1 := div_real (a * d) 8192 (by norm_num); have d2 := div_real (b * c) 8192 (by norm_num)
  --> d1 : ↑8192 * ↑(a * d / 8192) ≤ ↑(a * d) ∧ ↑(a * d) ≤ ↑8192 * ↑(a * d / 8192) + ↑8192
  --> d2 : ↑8192 * ↑(b * c / 8192) ≤ ↑(b * c) ∧ ↑(b * c) ≤ ↑8192 * ↑(b * c / 8192) + ↑8192
  have d3 := div_real (b / 64 * (d / 64)) 549755813888 (by norm_num)
  --> d3 : ↑549755813888 * ↑(b / 64 * (d / 64) / 549755813888) ≤ ↑(b / 64 * (d / 64)) ∧ ↑(b / 64 * (d / 64)) ≤ ↑549755813888 * ↑(b / 64 * (d / 64) / 549755813888) + ↑549755813888
  have d4 := div_real b 64 (by norm_num); have d5 := div_real d 64 (by norm_num)
  --> d4 : ↑64 * ↑(b / 64) ≤ ↑b ∧ ↑b ≤ ↑64 * ↑(b / 64) + ↑64
  --> d5 : ↑64 * ↑(d / 64) ≤ ↑d ∧ ↑d ≤ ↑64 * ↑(d / 64) + ↑64
  generalize a * d / 8192 = x at *; generalize b * c / 8192 = y at *; generalize b / 64 * (d / 64) / 549755813888 = z at *
  --> x : ℕ;  d1 : ↑8192 * ↑x ≤ ↑(a * d) ∧ ↑(a * d) ≤ ↑8192 * ↑x + ↑8192;  y : ℕ
  --> d2 : ↑8192 * ↑y ≤ ↑(b * c) ∧ ↑(b * c) ≤ ↑8192 * ↑y + ↑8192;  z : ℕ
  --> d3 : ↑549755813888 * ↑z ≤ ↑(b / 64 * (d / 64)) ∧ ↑(b / 64 * (d / 64)) ≤ ↑549755813888 * ↑z + ↑549755813888
  --> ⊢ |(… + ↑(x + y + z + 2251799813685248 - 4096 * (b + d))) * (1 / 9223372036854775808 / 4096) - (8 + 1 / 2097152) / 8 - …| ≤ …
  generalize b / 64 = u at *; generalize d / 64 = v at *
  --> u : ℕ;  d4 : ↑64 * ↑u ≤ ↑b ∧ ↑b ≤ ↑64 * ↑u + ↑64;  v : ℕ;  d5 : ↑64 * ↑v ≤ ↑d ∧ ↑d ≤ ↑64 * ↑v + ↑64
  --> d3 : ↑549755813888 * ↑z ≤ ↑(u * v) ∧ ↑(u * v) ≤ ↑549755813888 * ↑z + ↑549755813888
  push_cast at d1 d2 d3 d4 d5
  --> d4 : 64 * ↑u ≤ ↑b ∧ ↑b ≤ 64 * ↑u + 64;  d5 : 64 * ↑v ≤ ↑d ∧ ↑d ≤ 64 * ↑v + 64
  --> d1 : 8192 * ↑x ≤ ↑a * ↑d ∧ ↑a * ↑d ≤ 8192 * ↑x + 8192
  --> d2 : 8192 * ↑y ≤ ↑b * ↑c ∧ ↑b * ↑c ≤ 8192 * ↑y + 8192
  --> d3 : 549755813888 * ↑z ≤ ↑u * ↑v ∧ ↑u * ↑v ≤ 549755813888 * ↑z + 549755813888
  rw [Nat.cast_sub, Nat.cast_sub]
  --> ⊢ |((↑(a * c + 2251799813685248) - ↑(33554432 * (a + c))) * 33554432 + (↑(x + y + z + 2251799813685248) - ↑(4096 * (b + d)))) * (1 / 9223372036854775808 / 4096) - (8 + 1 / 2097152) / 8 - …| ≤ …
  · push_cast; rw [abs_le]
    have := mul_le_mul d4.1 d5.1 (by positivity) (n b); have := mul_le_mul d4.2 d5.2 (n d) (by positivity)
    --> this✝ : 64 * ↑u * (64 * ↑v) ≤ ↑b * ↑d;  this : ↑b * ↑d ≤ (64 * ↑u + 64) * (64 * ↑v + 64)  ⊢ (long)
    constructor <;> linarith
  --> ⊢ 4096 * (b + d) ≤ x + y + z + 2251799813685248
  · rify; /-> ⊢ 4096 * (↑b + ↑d) ≤ ↑x + ↑y + ↑z + 2251799813685248 -/ linarith [n x, n y, n z]
  --> ⊢ 33554432 * (a + c) ≤ a * c + 2251799813685248
  · rify; /-> ⊢ 33554432 * (↑a + ↑c) ≤ ↑a * ↑c + 2251799813685248 -/ linarith [mul_nonneg (n a) (n c), mul_nonneg (sub_nonneg.2 g2) (sub_nonneg.2 h2)]

def Rec {α : Type} (T : ℕ → ℕ → α) (F : ℕ → ℕ → ℕ → α) (a b : ℕ → ℕ) : Prop := ∀ k A B, F k A B = if k = 0 then T A B else
  F (k - 1) ((List.range 8).foldl (fun s u => s + pa (a (8 * (k - 1) + u)) (b (8 * (k - 1) + u))) A)
    ((List.range 8).foldl (fun s u => s + pb (a (8 * (k - 1) + u)) (b (8 * (k - 1) + u))) B)
lemma fold8 (f : ℕ → ℕ) (A : ℕ) : (List.range 8).foldl (fun s u => s + f u) A = A + f 0 + f 1 + f 2 + f 3 + f 4 + f 5 + f 6 + f 7 := rfl
lemma Rec.ex {α : Type} {T : ℕ → ℕ → α} {F a b} (h : Rec T F a b) {k n : ℕ} (hn : 8 * k = n) (H : ∀ t < n, |unq (a t)| ≤ 1 ∧ |unq (b t)| ≤ 1) :
    ∃ A B, F k 0 0 = T A B ∧ |fin A B - k * bias - ∑ t ∈ range n, unq (a t) * unq (b t)| ≤ n * (4 * e75) := by
  have e (k) : ∀ A B, ∃ A' B', F k A B = T A' B' ∧ fin A' B' = fin A B + ∑ t ∈ range (8 * k), fin (pa (a t) (b t)) (pb (a t) (b t)) := by
    induction k with
    --> hn : 8 * k = n
    --> ⊢ ∀ (A B : ℕ), ∃ A' B', F 0 A B = T A' B' ∧ fin A' B' = fin A B + ∑ t ∈ range (8 * 0), …
    | zero => intro A B; /-> A B : ℕ -/ exact ⟨A, B, by rw [h, if_pos rfl], by simp⟩
    | succ k ih =>
      --> ih : ∀ (A B : ℕ), ∃ A' B', F k A B = T A' B' ∧ fin A' B' = fin A B + ∑ t ∈ range (8 * k), fin (pa (a t) (b t)) (pb (a t) (b t))
      --> ⊢ ∀ (A B : ℕ), ∃ A' B', F (k + 1) A B = T A' B' ∧ fin A' B' = fin A B + ∑ t ∈ range (8 * (k + 1)), …
      intro A B; rw [h, if_neg (by omega), Nat.add_sub_cancel]
      --> A B : ℕ
      --> ⊢ ∃ A' B', F k (List.foldl (fun s u => s + pa (a (8 * k + u)) (b (8 * k + u))) A (List.range 8)) (List.foldl (fun s u => s + pb (a (8 * k + u)) (b (8 * k + u))) B (List.range 8)) = T A' B' ∧ …
      refine (ih _ _).imp fun A' => Exists.imp fun B' => And.imp id fun e => ?_
      --> A' B' : ℕ
      --> e : fin A' B' = fin (List.foldl (fun s u => s + pa (a (8 * k + u)) (b (8 * k + u))) A (List.range 8)) (List.foldl (fun s u => s + pb (a (8 * k + u)) (b (8 * k + u))) B (List.range 8)) + ∑ t ∈ range (8 * k), fin (pa (a t) (b t)) (pb (a t) (b t))
      --> ⊢ fin A' B' = fin A B + ∑ t ∈ range (8 * (k + 1)), fin (pa (a t) (b t)) (pb (a t) (b t))
      rw [e, mul_add, sum_range_add, fold8, fold8]
      simp only [mul_one, sum_range_succ, sum_range_zero]; generalize ∑ t ∈ range (8 * k), fin _ _ = s
      --> s : ℝ  ⊢ (long)
      simp only [fin, Nat.cast_add]; ring
  obtain ⟨A, B, e1, e⟩ := e k 0 0
  --> A B : ℕ;  e1 : F k 0 0 = T A B
  --> e : fin A B = fin 0 0 + ∑ t ∈ range (8 * k), fin (pa (a t) (b t)) (pb (a t) (b t))
  refine ⟨A, B, e1, ?_⟩
  --> ⊢ |fin A B - ↑k * bias - ∑ t ∈ range n, unq (a t) * unq (b t)| ≤ ↑n * (4 * e75)
  refine le_trans (le_of_eq_of_le (congrArg _ ?_) (abs_sum_le_sum_abs _ (range n)))
    ((sum_le_sum fun t ht => prod_ok (H t (mem_range.1 ht)).1 (H t (mem_range.1 ht)).2).trans_eq (by simp))
  --> ⊢ … = ∑ i ∈ range n, (fin (pa (a i) (b i)) (pb (a i) (b i)) - bias / 8 - unq (a i) * unq (b i))
  subst hn; rw [e, fin]; simp only [sum_sub_distrib, sum_const, card_range, nsmul_eq_mul]; push_cast; /-> H : ∀ t < 8 * k, |unq (a t)| ≤ 1 ∧ |unq (b t)| ≤ 1  ⊢ (0 * 33554432 + 0) * e75 + ∑ t ∈ range (8 * k), fin (pa (a t) (b t)) (pb (a t) (b t)) - ↑k * bias - ∑ t ∈ range (8 * k), unq (a t) * unq (b t) = ∑ t ∈ range (8 * k), fin (pa (a t) (b t)) (pb (a t) (b t)) - 8 * ↑k * (bias / 8) - ∑ t ∈ range (8 * k), unq (a t) * unq (b t) -/ ring
lemma Rec.ok {F a b} (h : Rec fin F a b) {k n : ℕ} (hn : 8 * k = n) (H : ∀ t < n, |unq (a t)| ≤ 1 ∧ |unq (b t)| ≤ 1) :
    |F k 0 0 - k * bias - ∑ t ∈ range n, unq (a t) * unq (b t)| ≤ n * (4 * e75) := by
  obtain ⟨A, B, e, k⟩ := h.ex hn H; /-> hn : 8 * k✝ = n;  A B : ℕ;  e : F k✝ 0 0 = fin A B;  k : |fin A B - ↑k✝ * bias - ∑ t ∈ range n, unq (a t) * unq (b t)| ≤ ↑n * (4 * e75)  ⊢ |F k✝ 0 0 - ↑k✝ * bias - ∑ t ∈ range n, unq (a t) * unq (b t)| ≤ ↑n * (4 * e75) -/ rwa [e]
lemma finY_ok (hF : Facts) {k A B : ℕ} (h : 33554432 ≤ finY k A B) : |sY / sH * (fin A B - k * bias) - unq (finY k A B)| ≤ e63 := by
  have d := hF.hD; have y0 := hF.scale.2.2.1
  --> d : hD * hM = 33554432;  y0 : 0 < sY
  have d0 : 0 < hD := Nat.pos_of_ne_zero fun e => by simp [e] at d
  have d1 : (0 : ℝ) < hD := by exact_mod_cast d0
  have m : (hM : ℝ) = 33554432 / hD := by rw [eq_div_iff d1.ne', mul_comm]; /-> ⊢ ↑hD * ↑hM = 33554432 -/ exact_mod_cast d
  have b : (B : ℝ) = 33554432 * (B / 33554432 : ℕ) + (B % 33554432 : ℕ) := by exact_mod_cast (Nat.div_add_mod B 33554432).symm
  have r := div_real (B % 33554432) hD d0
  --> r : ↑hD * ↑(B % 33554432 / hD) ≤ ↑(B % 33554432) ∧ ↑(B % 33554432) ≤ ↑hD * ↑(B % 33554432 / hD) + ↑hD
  have l : B % 33554432 / hD < 33554432 := (Nat.div_le_self _ _).trans_lt (Nat.mod_lt _ (by norm_num))
  have le (x y : ℕ) (h : 33554432 ≤ (x - y) * hM + B % 33554432 / hD) : y ≤ x := by
    by_contra! c; rw [Nat.sub_eq_zero_of_le c.le, zero_mul, zero_add] at h; /-> h : 33554432 ≤ B % 33554432 / hD;  c : x < y  ⊢ False -/ exact absurd h (not_le.2 l)
  rw [finY] at h
  --> h : 33554432 ≤ (A + B / 33554432 + 274877906944 * hD - 9007199791611904 * k) * hM + B % 33554432 / hD
  have : sY / sH * (fin A B - k * bias) - unq (finY k A B) = e63 * (((B % 33554432 : ℕ) - hD * (B % 33554432 / hD : ℕ)) / hD) := by
    rw [unq, finY, Nat.cast_add, Nat.cast_mul, Nat.cast_sub (le _ _ h), m, fin, b, sH, bias, e75, e63_eq]
    --> ⊢ sY / (sY * ↑hD / 4096) * ((↑A * 33554432 + (33554432 * ↑(B / 33554432) + ↑(B % 33554432))) * (1 / 9223372036854775808 / 4096) - ↑k * (8 + 1 / 2097152)) - (((↑(A + B / 33554432 + 274877906944 * hD) - ↑(9007199791611904 * k)) * (33554432 / ↑hD) + ↑(B % 33554432 / hD)) * (1 / 9223372036854775808) - 1) = 1 / 9223372036854775808 * …
    simp only [Nat.cast_add, Nat.cast_mul, Nat.cast_ofNat]; field_simp; /-> ⊢ … * 2097152 - 4096 * 9223372036854775808 * ↑k * (8 * 2097152 + 1) - 2097152 * (33554432 * (↑A + ↑(B / 33554432) + ↑hD * 274877906944 - ↑k * 9007199791611904) + ↑hD * ↑(B % 33554432 / hD) - ↑hD * 9223372036854775808) = 2097152 * … -/ ring
  have e0 : 0 ≤ e63 := by rw [e63_eq]; /-> ⊢ 0 ≤ 1 / 9223372036854775808 -/ positivity
  rw [this, abs_of_nonneg (mul_nonneg e0 (div_nonneg (by linarith) d1.le))]
  --> ⊢ e63 * ((↑(B % 33554432) - ↑hD * ↑(B % 33554432 / hD)) / ↑hD) ≤ e63
  exact mul_le_of_le_one_right e0 ((div_le_one d1).2 (by linarith))
lemma recY (i j) : Rec (finY (Y8 i)) (dotY i j) (fun t => Gq j (Yi i t)) (Yv i) := fun k A B => by rw [dotY, fold8, fold8]; simp only [pa.eq_1, pb.eq_1]
lemma recL (i j) : Rec fin (dotL i j) (Gq i) (Lq j) := fun k A B => by rw [dotL, fold8, fold8]; simp only [pa.eq_1, pb.eq_1]
lemma recH (i j) : Rec fin (dotH i j) (Gq i) (Hq j) := fun k A B => by rw [dotH, fold8, fold8]; simp only [pa.eq_1, pb.eq_1]
lemma recU (i j) : Rec fin (dotU i j) (Uq i) (Um j) := fun k A B => by rw [dotU, fold8, fold8]; simp only [pa.eq_1, pb.eq_1]

lemma dot_close {n : ℕ} {a b c d : ℕ → ℝ} {e f C D : ℝ} (e0 : 0 ≤ e) (f0 : 0 ≤ f) (h : ∀ k < n, |a k - c k| ≤ e ∧ |b k - d k| ≤ f)
    (hc : ∑ k ∈ range n, |c k| ≤ C) (hd : ∑ k ∈ range n, |d k| ≤ D) :
    |∑ k ∈ range n, c k * d k - ∑ k ∈ range n, a k * b k| ≤ C * f + D * e + n * (e * f) := by
  rw [abs_sub_comm, ← sum_sub_distrib]
  --> ⊢ |∑ x ∈ range n, (a x * b x - c x * d x)| ≤ C * f + D * e + ↑n * (e * f)
  refine (abs_sum_le_sum_abs _ _).trans ((sum_le_sum (g := fun k => |c k| * f + |d k| * e + e * f) fun k hk => ?_).trans ?_)
  --> k : ℕ;  hk : k ∈ range n  ⊢ |a k * b k - c k * d k| ≤ |c k| * f + |d k| * e + e * f
  · obtain ⟨h1, h2⟩ := h k (mem_range.1 hk)
    --> h1 : |a k - c k| ≤ e;  h2 : |b k - d k| ≤ f
    rw [show a k * b k - c k * d k = c k * (b k - d k) + d k * (a k - c k) + (a k - c k) * (b k - d k) by ring]
    --> ⊢ |c k * (b k - d k) + d k * (a k - c k) + (a k - c k) * (b k - d k)| ≤ |c k| * f + |d k| * e + e * f
    refine (abs_add_three _ _ _).trans ?_
    --> ⊢ |c k * (b k - d k)| + |d k * (a k - c k)| + |(a k - c k) * (b k - d k)| ≤ |c k| * f + |d k| * e + e * f
    simp only [abs_mul]; /-> ⊢ |c k| * |b k - d k| + |d k| * |a k - c k| + |a k - c k| * |b k - d k| ≤ |c k| * f + |d k| * e + e * f -/ gcongr
  --> ⊢ ∑ i ∈ range n, (|c i| * f + |d i| * e + e * f) ≤ C * f + D * e + ↑n * (e * f)
  · simp only [sum_add_distrib, ← sum_mul, sum_const, card_range, nsmul_eq_mul, mul_assoc]; /-> ⊢ (∑ i ∈ range n, |c i|) * f + (∑ i ∈ range n, |d i|) * e + ↑n * (e * f) ≤ C * f + D * e + ↑n * (e * f) -/ gcongr
lemma abs_lin {p q x y e f z : ℝ} (p0 : 0 ≤ p) (q0 : 0 ≤ q) (a : |x| ≤ e) (b : |y| ≤ f) (h : z = p * x + q * y) : |z| ≤ p * e + q * f := by
  rw [h]; refine (abs_add_le _ _).trans ?_
  --> ⊢ |p * x| + |q * y| ≤ p * e + q * f
  rw [abs_mul, abs_mul, abs_of_nonneg p0, abs_of_nonneg q0]; /-> ⊢ p * |x| + q * |y| ≤ p * e + q * f -/ gcongr
lemma rnd_lin {p x y e : ℝ} (p0 : 0 ≤ p) (a : |p * x| ≤ 0.99) (b : |x - y| ≤ e) : |p * y - unq (rnd (p * x))| ≤ e63 + p * e := by
  rw [abs_sub_comm] at b
  --> b : |y - x| ≤ e
  exact (abs_lin zero_le_one p0 (rnd_ok a).1 b (by ring)).trans_eq (by ring)
lemma gen_lin {p x y e q : ℝ} (p0 : 0 ≤ p) (a : |p * x - q| ≤ e63) (b : |x - y| ≤ e) : |p * y - q| ≤ e63 + p * e := by
  rw [abs_sub_comm] at b
  --> b : |y - x| ≤ e
  exact (abs_lin zero_le_one p0 a b (by ring)).trans_eq (by ring)
lemma unq_le {n : ℕ} (h : n ≤ 18446744073709551615) : |unq n| ≤ 1 := by
  have : (n : ℝ) ≤ 18446744073709551615 := by exact_mod_cast h
  rw [abs_le, unq, e63_eq]; /-> ⊢ -1 ≤ ↑n * (1 / 9223372036854775808) - 1 ∧ ↑n * (1 / 9223372036854775808) - 1 ≤ 1 -/ constructor <;> linarith [n.cast_nonneg (α := ℝ)]
lemma mate_ok (a) (h : a < nK) : mate a < nK ∧ mate (mate a) = a := by unfold nK at *; unfold mate; /-> h : a < nM + nM + nP + nD  ⊢ (long) -/ split_ifs <;> omega

lemma inv_form (n : ℕ) (G Y : ℕ → ℕ → ℝ) (b : ℕ → ℝ) (A δ : ℝ) (hδ : 0 < δ) (h1 : ∀ y, 2 * ∑ k ∈ range n, y k * b k - bf n n G y y ≤ A)
    (h2 : ∀ y, δ * ∑ k ∈ range n, y k ^ 2 ≤ bf n n G y y) (h3 : ∀ y, 0 ≤ bf n n (fun i j => G i j + bf n n Y (G i) (G j)) y y) : 0 ≤ A + bf n n Y b b := by
  let ex (v : Fin n → ℝ) (k : ℕ) : ℝ := if h : k < n then v ⟨k, h⟩ else 0
  let L := Matrix.vecMulLinear (Matrix.of fun i j : Fin n => G i j)
  have hL (v) (j : Fin n) : L v j = ∑ i ∈ range n, G i j * ex v i := by simp [L, Matrix.vecMul, dotProduct, sum_range, ex, mul_comm]
  have q (y) : bf n n G y y = ∑ j ∈ range n, y j * ∑ i ∈ range n, G i j * y i := by rw [bf, sum_comm]; simp only [mul_sum]; /-> ⊢ ∑ y_1 ∈ range n, ∑ x ∈ range n, y x * G x y_1 * y y_1 = ∑ x ∈ range n, ∑ i ∈ range n, y x * (G i x * y i) -/ sring
  have : Function.Injective L := (injective_iff_map_eq_zero L).2 fun v hv => by
    --> v : Fin n → ℝ;  hv : L v = 0  ⊢ v = 0
    have h := h2 (ex v)
    --> h : δ * ∑ k ∈ range n, ex v k ^ 2 ≤ bf n n G (ex v) (ex v)
    rw [q, sum_range fun j => ex v j * _] at h; simp only [← hL, hv, Pi.zero_apply, mul_zero, sum_const_zero] at h
    --> h : δ * ∑ k ∈ range n, ex v k ^ 2 ≤ 0
    have z := (sum_eq_zero_iff_of_nonneg fun _ _ => sq_nonneg _).1 (le_antisymm (nonpos_of_mul_nonpos_right h hδ) (by positivity))
    --> z : ∀ i ∈ range n, ex v i ^ 2 = 0
    ext i; /-> i : Fin n  ⊢ v i = 0 i -/ simpa [ex] using z i (by simp)
  obtain ⟨v, hv⟩ := LinearMap.surjective_of_injective this fun j => b j
  --> v : Fin n → ℝ;  hv : L v = fun j => b ↑j
  have e (j) (hj : j < n) : ∑ i ∈ range n, G i j * ex v i = b j := by rw [← hL v ⟨j, hj⟩, hv]
  have a := h1 (ex v); have c := h3 (ex v)
  --> a : 2 * ∑ k ∈ range n, ex v k * b k - bf n n G (ex v) (ex v) ≤ A
  --> c : 0 ≤ bf n n (fun i j => G i j + bf n n Y (G i) (G j)) (ex v) (ex v)
  rw [bf_add, bf_bf n n (fun a i => G i a) (fun a i => G i a)] at c
  --> c : 0 ≤ bf n n G (ex v) (ex v) + bf n n Y (fun a => ∑ k ∈ range n, G k a * ex v k) fun a => ∑ k ∈ range n, G k a * ex v k
  rw [show bf n n Y _ _ = bf n n Y b b from rc fun i hi => rc fun j hj => by simp only [e i hi, e j hj]] at c
  --> c : 0 ≤ bf n n G (ex v) (ex v) + bf n n Y b b
  have := (q (ex v)).trans (rc fun j hj => by rw [e j hj])
  --> this : bf n n G (ex v) (ex v) = ∑ i ∈ range n, ex v i * b i
  linarith

def Yall (i j : ℕ) : ℝ := Y1 i j + ∑ a ∈ range nK, Lf a i * Lf (mate a) j

section
variable (hF : Facts)
include hF
lemma Yall_eq (b : ℕ → ℝ) : bf nE nE Yall b b =
    ∑ a ∈ range nM, (∑ k ∈ range (Wn a), Wc a k * b k) * ∑ k ∈ range nN, Yw a k * b k + ∑ j ∈ range nP, (∑ k ∈ range nE, Lin j k * b k) ^ 2 +
    ∑ j ∈ range nD, (∑ k ∈ range nN, Dc j k * b k) ^ 2 - ∑ k ∈ range nN, dk k * b k ^ 2 + bf nN nN Ypp b b := by
  have le : nN ≤ nE := Nat.le_add_right _ _
  have e2 : bf nE nE Y1 b b = bf nN nN (fun i j => Ypp i j - if i = j then dk i else 0) b b := by
    rw [bf, bf, ← sum_pre le]; refine rc fun i _ => ?_
    --> i : ℕ;  x✝ : i < nE
    --> ⊢ ∑ j ∈ range nE, b i * Y1 i j * b j = if i < nN then ∑ j ∈ range nN, b i * (Ypp i j - if i = j then dk i else 0) * b j else 0
    by_cases h : i < nN
    --> h : i < nN
    · simp only [Y1, h, if_true, mul_ite (_ < _), ite_mul (_ < _), mul_zero, zero_mul, sum_pre le]
    --> h : ¬i < nN
    · simp [Y1, h]
  let L (a : ℕ) := ∑ k ∈ range nE, Lf a k * b k
  have w (a) (ha : a < nM) : L a * L (nM + a) = 2⁻¹ * ((∑ k ∈ range (Wn a), Wc a k * b k) * ∑ k ∈ range nN, Yw a k * b k) := by
    have := hF.scale.2.1 a ha
    --> this : 0 < bal a
    simp only [L, Lf, ha, show a < nM + nM + nP by omega, show a < nM + nM by omega, show nM + a < nM + nM + nP by omega,
      show nM + a < nM + nM by omega, show ¬ nM + a < nM by omega, if_true, if_false, Nat.add_sub_cancel_left]
    --> ⊢ (∑ x ∈ range nE, Wf a x * bal a * b x) * ∑ x ∈ range nE, (if x < nN then Yw a x else 0) / (2 * bal a) * b x = …
    simp only [mul_right_comm _ (bal a), div_mul_eq_mul_div, ← sum_mul, ← sum_div, Wf, ite_mul, zero_mul, sum_pre le, sum_pre ((hF.Wn a ha).trans le)]
    --> ⊢ (∑ i ∈ range (Wn a), Wc a i * b i) * ((∑ k ∈ range nN, Yw a k * b k) / (2 * bal a)) * bal a = …
    field_simp
  have a1 : ∑ a ∈ range nM, L a * L (mate a) = _ := rc fun a ha => (by rw [mate, if_pos ha] : _ = L a * L (nM + a)).trans (w a ha)
  --> a1 : ∑ a ∈ range nM, L a * L (mate a) = ∑ i ∈ range nM, 2⁻¹ * ((∑ k ∈ range (Wn i), Wc i k * b k) * ∑ k ∈ range nN, Yw i k * b k)
  have a2 : ∑ a ∈ range nM, L (nM + a) * L (mate (nM + a)) = _ := rc fun a ha => (by simp [mate, ha, mul_comm] : _ = L a * L (nM + a)).trans (w a ha)
  --> a2 : ∑ a ∈ range nM, L (nM + a) * L (mate (nM + a)) = ∑ i ∈ range nM, 2⁻¹ * ((∑ k ∈ range (Wn i), Wc i k * b k) * ∑ k ∈ range nN, Yw i k * b k)
  have a3 : ∑ a ∈ range nP, L (nM + nM + a) * L (mate (nM + nM + a)) = ∑ j ∈ range nP, (∑ k ∈ range nE, Lin j k * b k) ^ 2 := rc fun a ha => by
    --> a : ℕ;  ha : a < nP  ⊢ L (nM + nM + a) * L (mate (nM + nM + a)) = (∑ k ∈ range nE, Lin a k * b k) ^ 2
    rw [mate, if_neg (by omega), if_neg (by omega)]; /-> ⊢ L (nM + nM + a) * L (nM + nM + a) = (∑ k ∈ range nE, Lin a k * b k) ^ 2 -/ simp [L, Lf, ha, sq]
  have a4 : ∑ a ∈ range nD, L (nM + nM + nP + a) * L (mate (nM + nM + nP + a)) = ∑ j ∈ range nD, (∑ k ∈ range nN, Dc j k * b k) ^ 2 := rc fun a ha => by
    --> a : ℕ;  ha : a < nD
    --> ⊢ L (nM + nM + nP + a) * L (mate (nM + nM + nP + a)) = (∑ k ∈ range nN, Dc a k * b k) ^ 2
    rw [mate, if_neg (by omega), if_neg (by omega)]; /-> ⊢ L (nM + nM + nP + a) * L (nM + nM + nP + a) = (∑ k ∈ range nN, Dc a k * b k) ^ 2 -/ simp [L, Lf, sq, sum_pre le]
  have : bf nE nE Yall b b = bf nE nE Y1 b b + ∑ a ∈ range nK, L a * L (mate a) := by unfold Yall; /-> ⊢ bf nE nE (fun i j => Y1 i j + ∑ a ∈ range nK, Lf a i * Lf (mate a) j) b b = … -/ simp only [bf_add, bf_sum, bf_one, L]
  rw [this, e2, bf_sub, bf_diag, nK, sum_range_add, sum_range_add, sum_range_add, a1, a2, a3, a4, ← mul_sum]; ring

set_option maxHeartbeats 1000000 in
lemma Yall_ge (hY : ∀ k < nN, ∀ l < nN, Ypp k l = Ypp l k) (hG : ∀ i j, Gx i j = Gx j i) (h0 : ∀ y, 0 ≤ bf nE nE Gx y y) (b : ℕ → ℝ) (A : ℝ)
    (h : ∀ y, 2 * ∑ k ∈ range nE, y k * b k - bf nE nE Gx y y ≤ A) : 0 ≤ A + bf nE nE Yall b b := by
  obtain ⟨s1, -, y0, H0, L0, U0, d0, E8, K8⟩ := hF.scale
  --> s1 : ∀ k < nE, 0 < sig k;  y0 : 0 < sY;  H0 : 0 < sH;  L0 : 0 < sL;  U0 : 0 < sU;  d0 : ↑nE * e63 < dG
  --> E8 : 8 * nE8 = nE;  K8 : 8 * nK8 = nK
  have e0 : 0 ≤ e63 := by rw [e63_eq]; positivity
  have e0' : 0 ≤ e75 := by rw [e75]; /-> ⊢ 0 ≤ e63 / 4096 -/ positivity
  have y1 (i j) : Y1 i j = Y1 j i := by
    by_cases e : i = j; /-> e : i = j -/ · rw [e]
    --> e : ¬i = j
    by_cases a : i < nN <;> by_cases b : j < nN <;> simp [Y1, a, b, e, Ne.symm e]
    --> h : ∀ (y : ℕ → ℝ), 2 * ∑ k ∈ range nE, y k * b✝ k - bf nE nE Gx y y ≤ A;  a : i < nN;  b : j < nN
    --> ⊢ Ypp i j = Ypp j i
    exact hY i a j b
  have gs (i j) : Gq i j = Gq j i := by rw [Gq, Gq, max_comm, min_comm]
  have ys (i j) : Yq i j = Yq j i := by rw [Yq, Yq, max_comm, min_comm]
  have cg (i) (hi : i < nE) (j) (hj : j < nE) : |sig i * sig j * Gx i j + (if i = j then dG else 0) - unq (Gq i j)| ≤ e63 ∧ |unq (Gq i j)| ≤ 1 := by
    rcases le_total j i with l | l
    --> l : j ≤ i
    · simpa only [Gq, Gq0, max_eq_left l, min_eq_right l, Gn, if_pos l] using rnd_ok (hF.GY i hi j (by omega)).1
    --> l : i ≤ j
    · simpa only [Gq, Gq0, max_eq_right l, min_eq_left l, Gn, if_pos l, hG i j, mul_comm (sig i), eq_comm (a := i)] using rnd_ok (hF.GY j hj i (by omega)).1
  have cy (i) (hi : i < nE) (j) (hj : j < nE) : |(Y1 i j / (sig i * sig j) - if i = j then nE * eY else 0) / sY - unq (Yq i j)| ≤ e63 ∧ |unq (Yq i j)| ≤ 1 := by
    have k (i) (hi : i < nE) (j) (l : j ≤ i) : |Yn i j - unq (Yq i j)| ≤ e63 ∧ |unq (Yq i j)| ≤ 1 := by
      rw [Yq, max_eq_left l, min_eq_right l, Yq0]; split_ifs with h
      --> h : |Yn i j| < e63  ⊢ |Yn i j - unq 9223372036854775808| ≤ e63 ∧ |unq 9223372036854775808| ≤ 1
      · simp [unq_mid, h.le]
      --> h : ¬|Yn i j| < e63  ⊢ |Yn i j - unq (rnd (Yn i j))| ≤ e63 ∧ |unq (rnd (Yn i j))| ≤ 1
      · exact rnd_ok (hF.GY i hi j (by omega)).2
    rcases le_total j i with l | l
    --> l : j ≤ i
    · simpa only [Yn, if_pos l] using k i hi j l
    --> l : i ≤ j
    · simpa only [Yn, if_pos l, y1 i j, ys i j, mul_comm (sig i), eq_comm (a := i)] using k j hj i l
  have cl (a) (ha : a < nK) (k) (hk : k < nE) : |Ln a k - unq (Lq a k)| ≤ e63 ∧ |unq (Lq a k)| ≤ 1 := rnd_ok (hF.Ln a ha k hk)
  have ch (j) (hj : j < nE) (k) (hk : k < nE) : |sY / sH * ∑ l ∈ range nE, unq (Gq j l) * unq (Yq k l) - unq (Hq j k)| ≤ eH := by
    obtain ⟨i0, i1, i2⟩ := hF.Yi k hk
    --> i0 : 8 * Y8 k ≤ nE;  i1 : ∀ t < Yc k nE, Yi k t < nE ∧ Yc k (Yi k t) = t
    --> i2 : ∀ l < nE, Yq k l = 9223372036854775808 ∨ Yc k l < Yc k nE ∧ Yi k (Yc k l) = l
    obtain ⟨A, B, e, this⟩ := (recY k j).ex (k := Y8 k) rfl fun t ht => ⟨(cg j hj _ (hF.Yb k hk t (by omega))).2, by
      --> t : ℕ;  ht : t < 8 * Y8 k  ⊢ |unq (Yv k t)| ≤ 1
      unfold Yv; split_ifs with h
      --> h : t < Yc k nE  ⊢ |unq (Yq k (Yi k t))| ≤ 1
      · exact (cy k hk _ (i1 t h).1).2
      --> h : ¬t < Yc k nE  ⊢ |unq 9223372036854775808| ≤ 1
      · simp [unq_mid]⟩
    --> h : ∀ (y : ℕ → ℝ), 2 * ∑ k ∈ range nE, y k * b k - bf nE nE Gx y y ≤ A✝;  A B : ℕ
    --> e : dotY k j (Y8 k) 0 0 = finY (Y8 k) A B
    --> this : |fin A B - ↑(Y8 k) * bias - ∑ t ∈ range (8 * Y8 k), unq (Gq j (Yi k t)) * unq (Yv k t)| ≤ ↑(8 * Y8 k) * (4 * e75)
    have lo := ((hF.HU k hk).1 j hj).1
    --> lo : 33554432 ≤ Hq j k
    rw [Hq, e] at lo ⊢
    --> lo : 33554432 ≤ finY (Y8 k) A B
    --> ⊢ |sY / sH * ∑ l ∈ range nE, unq (Gq j l) * unq (Yq k l) - unq (finY (Y8 k) A B)| ≤ eH
    refine gen_lin (by positivity) (finY_ok hF lo) ?_
    --> ⊢ |fin A B - ↑(Y8 k) * bias - ∑ l ∈ range nE, unq (Gq j l) * unq (Yq k l)| ≤ ↑nE * (4 * e75)
    refine le_trans (le_of_eq ?_) (this.trans (by gcongr))
    --> ⊢ … = |fin A B - ↑(Y8 k) * bias - ∑ t ∈ range (8 * Y8 k), unq (Gq j (Yi k t)) * unq (Yv k t)|
    congr 2; symm
    --> ⊢ ∑ t ∈ range (8 * Y8 k), unq (Gq j (Yi k t)) * unq (Yv k t) = ∑ l ∈ range nE, unq (Gq j l) * unq (Yq k l)
    simp only [Yv, apply_ite unq, unq_mid, mul_ite, mul_zero]; rw [sum_pre (by unfold Y8; /-> ⊢ Yc k nE ≤ 8 * ((Yc k nE + 7) / 8) -/ omega)]
    --> ⊢ ∑ k_1 ∈ range (Yc k nE), unq (Gq j (Yi k k_1)) * unq (Yq k (Yi k k_1)) = …
    refine sum_of_injOn (Yi k) (fun s hs t ht e => ?_) (fun s hs => ?_) (fun l hl n => ?_) fun s hs => rfl
    --> s : ℕ;  hs : s ∈ ↑(range (Yc k nE));  t : ℕ;  ht : t ∈ ↑(range (Yc k nE));  e : Yi k s = Yi k t
    --> ⊢ s = t
    · have a := (i1 s (by simpa using hs)).2; have b := (i1 t (by simpa using ht)).2
      --> h : ∀ (y : ℕ → ℝ), 2 * ∑ k ∈ range nE, y k * b✝ k - bf nE nE Gx y y ≤ A✝;  a : Yc k (Yi k s) = s
      --> b : Yc k (Yi k t) = t
      rw [e] at a; /-> a : Yc k (Yi k t) = s -/ omega
    --> s : ℕ;  hs : s ∈ ↑(range (Yc k nE))  ⊢ Yi k s ∈ ↑(range nE)
    · simpa using (i1 s (by simpa using hs)).1
    --> l : ℕ;  hl : l ∈ range nE;  n : l ∉ Yi k '' ↑(range (Yc k nE))  ⊢ unq (Gq j l) * unq (Yq k l) = 0
    · rcases i2 l (mem_range.1 hl) with h | h
      --> h : Yq k l = 9223372036854775808
      · rw [h, unq_mid, mul_zero]
      --> h : Yc k l < Yc k nE ∧ Yi k (Yc k l) = l
      · exact absurd ⟨_, by simpa using h.1, h.2⟩ n
  have cu (i) (hi : i < nE) (a) (ha : a < nK) : |sL / sU * ∑ l ∈ range nE, unq (Gq i l) * unq (Lq a l) - unq (Uq i a)| ≤ eU :=
    rnd_lin (by positivity) ((hF.HU i hi).2 a ha) ((recL i a).ok E8 fun t ht => ⟨(cg i hi t ht).2, (cl a ha t ht).2⟩)
  let Gr (i j : ℕ) := unq (Gq i j)
  let Yt (k l : ℕ) := sY * unq (Yq k l) + sL ^ 2 * ∑ a ∈ range nK, unq (Lq a k) * unq (Lq (mate a) l)
  have yt (k l) : Yt k l = Yt l k := by
    simp only [Yt]; rw [ys, sum_bar mate_ok fun a b => unq (Lq a k) * unq (Lq b l)]; /-> ⊢ sY * unq (Yq l k) + sL ^ 2 * ∑ p ∈ range nK, unq (Lq (mate p) k) * unq (Lq p l) = sY * unq (Yq l k) + sL ^ 2 * ∑ a ∈ range nK, unq (Lq a l) * unq (Lq (mate a) k) -/ simp only [mul_comm]
  have M (i) (hi : i < nE) (j) (hj : j < nE) : |Mx i j - (Gr i j + bf nE nE Yt (Gr i) (Gr j))| ≤ eM := by
    have a1 := (recH i j).ok E8 fun t ht => ⟨(cg i hi t ht).2, unq_le ((hF.HU t ht).1 j hj).2⟩
    --> a1 : |dotH i j nE8 0 0 - ↑nE8 * bias - ∑ t ∈ range nE, unq (Gq i t) * unq (Hq j t)| ≤ ↑nE * (4 * e75)
    have a2 := dot_close (a := Gr i) le_rfl (show 0 ≤ eH by unfold eH; positivity) (fun k hk => ⟨by simp [Gr], ch j hj k hk⟩) (hF.rows i hi).1 le_rfl
    --> a2 : |∑ k ∈ range nE, unq (Gq i k) * unq (Hq j k) - ∑ k ∈ range nE, Gr i k * (sY / sH * ∑ l ∈ range nE, unq (Gq j l) * unq (Yq k l))| ≤ cG * eH + (∑ k ∈ range nE, |unq (Hq j k)|) * 0 + ↑nE * (0 * eH)
    have b1 := (recU i j).ok K8 fun t ht => ⟨(rnd_ok ((hF.HU i hi).2 t ht)).2, (rnd_ok ((hF.HU j hj).2 _ (mate_ok t ht).1)).2⟩
    --> b1 : |dotU i j nK8 0 0 - ↑nK8 * bias - ∑ t ∈ range nK, unq (Uq i t) * unq (Um j t)| ≤ ↑nK * (4 * e75)
    have u0 : 0 ≤ eU := by unfold eU; /-> ⊢ 0 ≤ e63 + sL / sU * (↑nE * (4 * e75)) -/ positivity
    have b2 := dot_close (d := fun a => unq (Um j a)) u0 u0 (fun a ha => ⟨cu i hi a ha, cu j hj _ (mate_ok a ha).1⟩) (hF.rows i hi).2.1 (hF.rows j hj).2.2
    --> b2 : |∑ k ∈ range nK, unq (Uq i k) * unq (Um j k) - ∑ k ∈ range nK, (sL / sU * ∑ l ∈ range nE, unq (Gq i l) * unq (Lq k l)) * (sL / sU * ∑ l ∈ range nE, unq (Gq j l) * unq (Lq (mate k) l))| ≤ cU * eU + cU * eU + ↑nK * (eU * eU)
    simp only [mul_zero, zero_mul, add_zero] at a2
    --> a2 : … ≤ cG * eH
    refine abs_lin H0.le (sq_nonneg sU) ((abs_sub_le _ _ _).trans (add_le_add a1 a2)) ((abs_sub_le _ _ _).trans (add_le_add b1 b2)) ?_
    --> ⊢ … = sH * (dotH i j nE8 0 0 - ↑nE8 * bias - ∑ k ∈ range nE, Gr i k * (sY / sH * ∑ l ∈ range nE, unq (Gq j l) * unq (Yq k l))) + sU ^ 2 * (dotU i j nK8 0 0 - ↑nK8 * bias - ∑ k ∈ range nK, (sL / sU * ∑ l ∈ range nE, unq (Gq i l) * unq (Lq k l)) * (sL / sU * ∑ l ∈ range nE, unq (Gq j l) * unq (Lq (mate k) l)))
    have e1 : sH * ∑ k ∈ range nE, Gr i k * (sY / sH * ∑ l ∈ range nE, unq (Gq j l) * unq (Yq k l)) = sY * bf nE nE (fun k l => unq (Yq k l)) (Gr i) (Gr j) := by
      simp only [bf, mul_sum, Gr]; /-> ⊢ ∑ x ∈ range nE, ∑ i_1 ∈ range nE, sH * (unq (Gq i x) * (sY / sH * (unq (Gq j i_1) * unq (Yq x i_1)))) = ∑ x ∈ range nE, ∑ i_1 ∈ range nE, sY * (unq (Gq i x) * unq (Yq x i_1) * unq (Gq j i_1)) -/ exact rc fun k _ => rc fun l _ => by field_simp
    have e2 : sU ^ 2 * ∑ a ∈ range nK, (sL / sU * ∑ l ∈ range nE, unq (Gq i l) * unq (Lq a l)) * (sL / sU * ∑ l ∈ range nE, unq (Gq j l) * unq (Lq (mate a) l)) =
        sL ^ 2 * ∑ a ∈ range nK, (∑ l ∈ range nE, unq (Lq a l) * Gr i l) * ∑ l ∈ range nE, unq (Lq (mate a) l) * Gr j l := by
      rw [mul_sum, mul_sum]; /-> ⊢ ∑ i_1 ∈ range nK, sU ^ 2 * ((sL / sU * ∑ l ∈ range nE, unq (Gq i l) * unq (Lq i_1 l)) * (sL / sU * ∑ l ∈ range nE, unq (Gq j l) * unq (Lq (mate i_1) l))) = ∑ i_1 ∈ range nK, sL ^ 2 * ((∑ l ∈ range nE, unq (Lq i_1 l) * Gr i l) * ∑ l ∈ range nE, unq (Lq (mate i_1) l) * Gr j l) -/ exact rc fun a _ => by simp only [Gr, mul_comm (unq (Lq _ _))]; /-> a : ℕ;  x✝ : a < nK  ⊢ sU ^ 2 * ((sL / sU * ∑ l ∈ range nE, unq (Gq i l) * unq (Lq a l)) * (sL / sU * ∑ l ∈ range nE, unq (Gq j l) * unq (Lq (mate a) l))) = sL ^ 2 * ((∑ x ∈ range nE, unq (Gq i x) * unq (Lq a x)) * ∑ x ∈ range nE, unq (Gq j x) * unq (Lq (mate a) x)) -/ field_simp
    simp only [Yt, bf_add, bf_cmul, bf_sum, bf_one]; rw [← e1, ← e2, Mx]; simp only [Gr]; ring
  have g (y) : bf nE nE Gx (fun k => sig k * y k) (fun k => sig k * y k) + (dG - nE * e63) * ∑ k ∈ range nE, y k ^ 2 ≤ bf nE nE Gr y y := by
    have := bf_close (B := Gr) (fun i hi j hj => (cg i hi j hj).1) y
    --> this : bf nE nE (fun i j => sig i * sig j * Gx i j + if i = j then dG else 0) y y ≤ bf nE nE Gr y y + ↑nE * e63 * ∑ i ∈ range nE, y i ^ 2
    simp only [bf_add, bf_scale, bf_diag, ← mul_sum] at this; /-> this : (bf nE nE Gx (fun i => sig i * y i) fun i => sig i * y i) + dG * ∑ i ∈ range nE, y i ^ 2 ≤ … -/ linarith
  have I := inv_form nE Gr Yt (fun k => sig k * b k) A _ (sub_pos.2 d0) (fun y => by
    --> y : ℕ → ℝ  ⊢ 2 * ∑ k ∈ range nE, y k * (sig k * b k) - bf nE nE Gr y y ≤ A
    have a := h fun k => sig k * y k
    --> a : (2 * ∑ k ∈ range nE, sig k * y k * b k - bf nE nE Gx (fun k => sig k * y k) fun k => sig k * y k) ≤ A
    have : 0 ≤ (dG - nE * e63) * ∑ k ∈ range nE, y k ^ 2 := mul_nonneg (sub_pos.2 d0).le (by positivity)
    simp only [mul_assoc, mul_left_comm (y _) (sig _)] at a ⊢; linarith [g y]) (fun y => by linarith [g y, h0 fun k => sig k * y k]) fun y => by
    --> y : ℕ → ℝ  ⊢ 0 ≤ bf nE nE (fun i j => Gr i j + bf nE nE Yt (Gr i) (Gr j)) y y
    have c := bf_close (n := nE) (A := fun i j => Mx (max i j) (min i j)) (B := fun i j => Gr i j + bf nE nE Yt (Gr i) (Gr j)) (e := eM) (fun i hi j hj => by
      --> i : ℕ;  hi : i < nE;  j : ℕ;  hj : j < nE
      --> ⊢ |Mx (max i j) (min i j) - (Gr i j + bf nE nE Yt (Gr i) (Gr j))| ≤ eM
      rcases le_total j i with l | l
      --> l : j ≤ i
      · simpa only [max_eq_left l, min_eq_right l] using M i hi j hj
      --> l : i ≤ j
      · rw [max_eq_right l, min_eq_left l, show Gr i j = Gr j i from congrArg unq (gs i j), ← bf_T, bf_congr fun k _ l _ => yt l k]; exact M j hj i hi) y
    --> c : bf nE nE (fun i j => Mx (max i j) (min i j)) y y ≤ bf nE nE (fun i j => Gr i j + bf nE nE Yt (Gr i) (Gr j)) y y + ↑nE * eM * ∑ i ∈ range nE, y i ^ 2
    have p : 0 ≤ bf nE nE (fun i j => Mx (max i j) (min i j) - if i = j then nE * eM else 0) y y := by
      refine (hF.main y).trans_eq ?_
      --> ⊢ ∑ i ∈ range nE, ∑ j ∈ range nE, y i * (fun i j => if j < i + 1 then w2 i j * (Mx i j - if i = j then ↑nE * eM else 0) else 0) i j * y j = …
      conv_rhs => rw [bf, tris _ _ fun i _ j _ => by simp only [max_comm i, min_comm i, eq_comm (a := i)]; /-> i : ℕ;  x✝¹ : i < nE;  j : ℕ;  x✝ : j < nE  ⊢ y i * (Mx (max j i) (min j i) - if j = i then ↑nE * eM else 0) * y j = y j * (Mx (max j i) (min j i) - if j = i then ↑nE * eM else 0) * y i -/ ring]
      --> ⊢ … = ∑ i ∈ range nE, ∑ j ∈ range (i + 1), w2 i j * (y i * (Mx (max i j) (min i j) - if i = j then ↑nE * eM else 0) * y j)
      refine rc fun i hi => ?_
      --> i : ℕ;  hi : i < nE
      --> ⊢ ∑ j ∈ range nE, y i * (fun i j => if j < i + 1 then w2 i j * (Mx i j - if i = j then ↑nE * eM else 0) else 0) i j * y j = ∑ j ∈ range (i + 1), w2 i j * (y i * (Mx (max i j) (min i j) - if i = j then ↑nE * eM else 0) * y j)
      simp only [mul_ite (_ < _), ite_mul (_ < _), mul_zero, zero_mul]; rw [sum_pre hi]
      --> ⊢ ∑ k ∈ range i.succ, y i * (w2 i k * (Mx i k - if i = k then ↑nE * eM else 0)) * y k = …
      exact rc fun j hj => by rw [max_eq_left (by omega), min_eq_right (by omega)]; /-> j : ℕ;  hj : j < i.succ  ⊢ y i * (w2 i j * (Mx i j - if i = j then ↑nE * eM else 0)) * y j = w2 i j * (y i * (Mx i j - if i = j then ↑nE * eM else 0) * y j) -/ ring
    simp only [bf_sub, bf_diag, ← mul_sum] at p; /-> p : 0 ≤ bf nE nE (fun i j => Mx (max i j) (min i j)) y y - ↑nE * eM * ∑ i ∈ range nE, y i ^ 2 -/ linarith
  --> I : 0 ≤ A + bf nE nE Yt (fun k => sig k * b k) fun k => sig k * b k
  have c := bf_close (n := nE) (A := Yt) (B := fun i j => Yall i j / (sig i * sig j) - if i = j then nE * eY else 0) (e := eY) (fun i hi j hj => by
    --> i : ℕ;  hi : i < nE;  j : ℕ;  hj : j < nE
    --> ⊢ |Yt i j - (Yall i j / (sig i * sig j) - if i = j then ↑nE * eY else 0)| ≤ eY
    have s (f : ℕ → ℝ) (h : ∀ a < nK, f a ≤ 1) : ∑ a ∈ range nK, f a ≤ nK := (sum_le_sum fun a ha => h a (mem_range.1 ha)).trans_eq (by simp)
    have d := dot_close e0 e0 (fun a ha => ⟨(cl a ha i hi).1, (cl _ (mate_ok a ha).1 j hj).1⟩) (s _ fun a ha => (cl a ha i hi).2) (s _ fun a ha => (cl _ (mate_ok a ha).1 j hj).2)
    --> d : |∑ k ∈ range nK, unq (Lq k i) * unq (Lq (mate k) j) - ∑ k ∈ range nK, Ln k i * Ln (mate k) j| ≤ ↑nK * e63 + ↑nK * e63 + ↑nK * (e63 * e63)
    refine abs_lin y0.le (sq_nonneg sL) ((abs_sub_comm _ _).trans_le (cy i hi j hj).1) d ?_
    --> ⊢ … = sY * (unq (Yq i j) - (Y1 i j / (sig i * sig j) - if i = j then ↑nE * eY else 0) / sY) + sL ^ 2 * (∑ k ∈ range nK, unq (Lq k i) * unq (Lq (mate k) j) - ∑ k ∈ range nK, Ln k i * Ln (mate k) j)
    have := s1 i hi; have := s1 j hj
    --> this✝ : 0 < sig i;  this : 0 < sig j
    simp only [Yt, Yall, Ln, div_mul_div_comm, ← sum_div]; field_simp; ring) fun k => sig k * b k
  --> c : (bf nE nE Yt (fun k => sig k * b k) fun k => sig k * b k) ≤ (bf nE nE (fun i j => Yall i j / (sig i * sig j) - if i = j then ↑nE * eY else 0) (fun k => sig k * b k) fun k => sig k * b k) + ↑nE * eY * ∑ i ∈ range nE, (sig i * b i) ^ 2
  have e : bf nE nE (fun i j => Yall i j / (sig i * sig j)) (fun k => sig k * b k) (fun k => sig k * b k) = bf nE nE Yall b b :=
    rc fun i hi => rc fun j hj => by have := s1 i hi; have := s1 j hj; /-> i : ℕ;  hi : i < nE;  j : ℕ;  hj : j < nE;  this✝ : 0 < sig i;  this : 0 < sig j  ⊢ (fun k => sig k * b k) i * (fun i j => Yall i j / (sig i * sig j)) i j * (fun k => sig k * b k) j = b i * Yall i j * b j -/ field_simp
  simp only [bf_sub, bf_diag, ← mul_sum] at c; /-> c : … ≤ (bf nE nE (fun i j => Yall i j / (sig i * sig j)) (fun k => sig k * b k) fun k => sig k * b k) - … + ↑nE * eY * ∑ i ∈ range nE, (sig i * b i) ^ 2 -/ linarith
end
end Sol
end

/-! ## The two bounds -/
noncomputable section
namespace Sol
open MeasureTheory Real Finset
open Numerics

def Dv (j : ℕ) : Sw := ∑ k ∈ range nN, Dc j k • gg k

theorem one_pos (hF : Facts) (f : Sw) : 0 ≤ (1 - 336 * eta) * kin f f + ip (mul Vp f) f + (nuu + kap + kap2) * ip f f +
    ∑ g ∈ range nG, cg g / 2 * two (fun u v => ip u f * ip v f) g + ∑ j ∈ range nD, ip (Dv j) f * ip (Dv j) f := by
  have a := Yall_ge hF (fun k hk l hl => Ypp_comm hF hk hl) (Gx_comm hF) (fun y => by simpa [mo] using dual hF 0 y) (mo f) _ (dual hF f)
  --> a : 0 ≤ (AA f) f + bf nE nE Yall (mo f) (mo f)
  have b := Yall_eq hF (mo f)
  --> b : bf nE nE Yall (mo f) (mo f) = ∑ a ∈ range nM, (∑ k ∈ range (Wn a), Wc a k * mo f k) * ∑ k ∈ range nN, Yw a k * mo f k + ∑ j ∈ range nP, (∑ k ∈ range nE, Lin j k * mo f k) ^ 2 + ∑ j ∈ range nD, (∑ k ∈ range nN, Dc j k * mo f k) ^ 2 - ∑ k ∈ range nN, dk k * mo f k ^ 2 + bf nN nN Ypp (mo f) (mo f)
  have m {n} (h : n ≤ nN) (c : ℕ → ℝ) : ∑ k ∈ range n, c k * mo f k = ∑ k ∈ range n, c k * ip (gg k) f := rc fun k hk => by rw [mo, if_pos (by omega)]
  have e1 : bf nN nN Ypp (mo f) (mo f) = bf nN nN Ypp (fun k => ip (gg k) f) (fun k => ip (gg k) f) :=
    rc fun k hk => rc fun l hl => by simp only [mo, hk, hl, if_true]
  have e2 : ∑ k ∈ range nN, dk k * mo f k ^ 2 = ∑ k ∈ range nN, dk k * ip (gg k) f ^ 2 := rc fun k hk => by rw [mo, if_pos hk]
  rw [e1, e2, rc (n := nM) fun a ha => by rw [m (hF.Wn a ha)]] at b
  --> b : bf nE nE Yall (mo f) (mo f) = ∑ i ∈ range nM, (∑ k ∈ range (Wn i), Wc i k * (ip (gg k)) f) * ∑ k ∈ range nN, Yw i k * mo f k + … + … - ∑ k ∈ range nN, dk k * (ip (gg k)) f ^ 2 + bf nN nN Ypp (fun k => (ip (gg k)) f) fun k => (ip (gg k)) f
  simp only [m le_rfl] at b
  --> b : bf nE nE Yall (mo f) (mo f) = ∑ x ∈ range nM, (∑ k ∈ range (Wn x), Wc x k * (ip (gg k)) f) * ∑ k ∈ range nN, Yw x k * (ip (gg k)) f + … + ∑ x ∈ range nD, (∑ k ∈ range nN, Dc x k * (ip (gg k)) f) ^ 2 - … + …
  rw [two_eq hF]; simp only [Dv, bil_left, ← sq]
  --> ⊢ 0 ≤ … + ((bf nN nN Ypp (fun k => (ip (gg k)) f) fun k => (ip (gg k)) f) + ∑ a ∈ range nM, (∑ k ∈ range (Wn a), Wc a k * (ip (gg k)) f) * ∑ k ∈ range nN, Yw a k * (ip (gg k)) f) + ∑ x ∈ range nD, (∑ i ∈ range nN, Dc x i * (ip (gg i)) f) ^ 2
  linarith [onebody hF f]

theorem lower (hF : Facts) (ψ) (h : (molecule 42 21 nuclei).IsState ψ) : min ELow 0 ≤ (molecule 42 21 nuclei).energy ψ := by
  obtain ⟨W, rfl⟩ : ∃ W : WF, W.ψ = ψ := ⟨⟨ψ, h.1, h.2.1, h.2.2.1, h.2.2.2⟩, rfl⟩
  --> ⊢ min ELow 0 ≤ (molecule 42 21 nuclei).energy W.ψ
  change _ ≤ ∫ x, kinetic (fun _ => 1) W.ψ x + (molecule 42 21 nuclei).potential x * W.ψ x ^ 2
  --> ⊢ min ELow 0 ≤ ∫ (x : Fin 42 → Space), kinetic (fun x => 1) W.ψ x + (molecule 42 21 nuclei).potential x * W.ψ x ^ 2
  by_cases hi : Integrable fun x => kinetic (fun _ => 1) W.ψ x + (molecule 42 21 nuclei).potential x * W.ψ x ^ 2
  swap; /-> hi : ¬Integrable (fun x => kinetic (fun x => 1) W.ψ x + (molecule 42 21 nuclei).potential x * W.ψ x ^ 2) volume -/ · rw [integral_undef hi]; /-> ⊢ min ELow 0 ≤ 0 -/ exact min_le_right _ _
  --> hi : Integrable (fun x => kinetic (fun x => 1) W.ψ x + (molecule 42 21 nuclei).potential x * W.ψ x ^ 2) volume
  choose v hv hv' using fun a => W.hardyN (Rp a)
  --> v : ℕ → ℝ;  hv : ∀ (a : ℕ), HasInt volume (fun x => (∑ i, 1 / ‖x i - Rp a‖ ^ 2) * W.ψ x ^ 2) (v a)
  --> hv' : ∀ (a : ℕ), v a ≤ 8 * W.T
  have I := W.hasT.add (((((HasInt.of_ne W.nm one_ne_zero).cmul E0).add (W.hasMean (F := fun x => ∑ i, Vp (x i)) (by fun_prop))).sub
    (HasInt.sum (range 15) fun a _ => (hv a).cmul (eta * Zc a))).add (HasInt.sum (range nG) fun g _ =>
    (W.hasMean (F := fun x => ∑ i, ∑ j ∈ univ.erase i, gs (sg2 g) (pt (zg g)) (x i) * gs (sg2 g) (pt (zg g)) (x j)) (by fun_prop)).cmul (cg g / 2)))
  refine (min_le_left _ _).trans (le_trans ?_ (integral_mono_ae I.1 hi ?_))
  --> ⊢ ELow ≤ ∫ (x : Fin 42 → Space), kinetic (fun x => 1) W.ψ x + (E0 * W.ψ x ^ 2 + (∑ i, Vp (x i)) * W.ψ x ^ 2 - ∑ i ∈ range 15, eta * Zc i * ((∑ i_1, 1 / ‖x i_1 - Rp i‖ ^ 2) * W.ψ x ^ 2) + ∑ i ∈ range nG, cg i / 2 * ((∑ i_1, ∑ j ∈ univ.erase i_1, gs (sg2 i) (pt (zg i)) (x i_1) * gs (sg2 i) (pt (zg i)) (x j)) * W.ψ x ^ 2))
  · have a := (((((W.lift_T.cmul (1 - 336 * eta)).add (W.lift_V Vp)).add (W.lift_one.cmul (nuu + kap + kap2))).add
      (WF.Lift.sum (range nG) fun g => (lift_two W g).cmul (cg g / 2))).add (WF.Lift.sum (range nD) fun j => W.lift_γ (Dv j) (Dv j))).nonneg (one_pos hF)
    --> a : 0 ≤ (1 - 336 * eta) * W.T + mean (fun x => ∑ i, Vp (x i)) W.ψ + (nuu + kap + kap2) * 42 + ∑ j ∈ range nG, cg j / 2 * two (fun u v => (W.γ u) v) j + ∑ j ∈ range nD, (W.γ (Dv j)) (Dv j)
    have b := sum_le_sum fun a (_ : a ∈ range 15) => mul_le_mul_of_nonneg_left (hv' a) (mul_nonneg hF.pr.1.le (Zc_nonneg a))
    --> b : ∑ i ∈ range 15, eta * Zc i * v i ≤ ∑ i ∈ range 15, eta * Zc i * (8 * W.T)
    rw [← sum_mul, ← mul_sum, Zc_sum] at b
    --> b : ∑ i ∈ range 15, eta * Zc i * v i ≤ eta * 42 * (8 * W.T)
    have c := sum_le_sum fun g (hg : g ∈ range nG) => mul_le_mul_of_nonneg_left (two_le hF W (mem_range.1 hg)) (div_nonneg (hF.sos g (mem_range.1 hg)).1 two_pos.le)
    --> c : ∑ i ∈ range nG, cg i / 2 * (two (fun u v => (W.γ u) v) i - gpar 0 i ^ 2) ≤ ∑ i ∈ range nG, cg i / 2 * mean (fun x => ∑ i_1, ∑ j ∈ univ.erase i_1, gs (sg2 i) (pt (zg i)) (x i_1) * gs (sg2 i) (pt (zg i)) (x j)) W.ψ
    simp only [mul_sub, sum_sub_distrib] at c
    --> c : ∑ x ∈ range nG, cg x / 2 * two (fun u v => (W.γ u) v) x - ∑ x ∈ range nG, cg x / 2 * gpar 0 x ^ 2 ≤ …
    have d : ∑ j ∈ range nD, W.γ (Dv j) (Dv j) ≤ 2 * ED := by
      rw [ED, sum_comm, mul_sum]; refine sum_le_sum fun j _ => (W.γ_le _).trans_eq ?_
      --> j : ℕ;  x✝ : j ∈ range nD
      --> ⊢ 2 * (ip (Dv j)) (Dv j) = 2 * ∑ x ∈ range nN, Dc j x * (2 * ∑ l ∈ range x, S x l * Dc j l + S x x * Dc j x)
      rw [Dv, ← bf_bil, bf_congr fun k hk l hl => ip_gg hF hk hl, bf_tri _ _ S_comm, add_self_div_two]; /-> ⊢ 2 * ∑ i ∈ range nN, Dc j i * ∑ j_1 ∈ range (i + 1), w2 i j_1 * (S i j_1 * Dc j j_1) = … -/ simp only [tri2]
    rw [I.2, ELow]; /-> ⊢ E0 - ∑ g ∈ range nG, cg g / 2 * gpar 0 g ^ 2 - 42 * (nuu + kap + kap2) - 2 * ED ≤ W.T + (E0 * 1 + mean (fun x => ∑ i, Vp (x i)) W.ψ - ∑ i ∈ range 15, eta * Zc i * v i + ∑ i ∈ range nG, cg i / 2 * mean (fun x => ∑ i_1, …) W.ψ) -/ linarith
  --> ⊢ (fun x => kinetic (fun x => 1) W.ψ x + (E0 * W.ψ x ^ 2 + (∑ i, Vp (x i)) * W.ψ x ^ 2 - ∑ i ∈ range 15, eta * Zc i * ((∑ i_1, 1 / ‖x i_1 - Rp i‖ ^ 2) * W.ψ x ^ 2) + ∑ i ∈ range nG, cg i / 2 * ((∑ i_1, ∑ j ∈ univ.erase i_1, gs (sg2 i) (pt (zg i)) (x i_1) * gs (sg2 i) (pt (zg i)) (x j)) * W.ψ x ^ 2))) ≤ᵐ[volume] fun x => …
  · filter_upwards [ae_pair, ae_all_iff.2 fun a => ae_nuc (Rp a)] with x h1 h2
    --> x : Fin 42 → Space;  h1 : ∀ (i j : Fin 42), i ≠ j → x i ≠ x j
    --> h2 : ∀ (i : ℕ) (i_1 : Fin 42), x i_1 ≠ Rp i
    --> ⊢ kinetic (fun x => 1) W.ψ x + (E0 * W.ψ x ^ 2 + (∑ i, Vp (x i)) * W.ψ x ^ 2 - ∑ i ∈ range 15, eta * Zc i * ((∑ i_1, 1 / ‖x i_1 - Rp i‖ ^ 2) * W.ψ x ^ 2) + ∑ i ∈ range nG, cg i / 2 * ((∑ i_1, ∑ j ∈ univ.erase i_1, gs (sg2 i) (pt (zg i)) (x i_1) * gs (sg2 i) (pt (zg i)) (x j)) * W.ψ x ^ 2)) ≤ kinetic (fun x => 1) W.ψ x + (molecule 42 21 nuclei).potential x * W.ψ x ^ 2
    refine add_le_add le_rfl (le_of_eq_of_le ?_ (mul_le_mul_of_nonneg_right (pot_ge hF x h1 h2) (sq_nonneg (W.ψ x))))
    --> ⊢ … + … = (E0 + ∑ i, Vp (x i) - ∑ a ∈ range 15, eta * Zc a * ∑ i, 1 / ‖x i - Rp a‖ ^ 2 + ∑ g ∈ range nG, cg g / 2 * ∑ i, ∑ j ∈ univ.erase i, gs (sg2 g) (zgp g) (x i) * gs (sg2 g) (zgp g) (x j)) * W.ψ x ^ 2
    simp only [add_mul, sub_mul, sum_mul (range _), mul_assoc, zgp]

theorem bounds (hF : Facts) : min ELow 0 ≤ quantity ∧ quantity ≤ EUp := by
  have lb : ∀ e ∈ (molecule 42 21 nuclei).energy '' {ψ | (molecule 42 21 nuclei).IsState ψ}, min ELow 0 ≤ e := by
    rintro _ ⟨ψ, h, rfl⟩; /-> ψ : (Fin 42 → Space) → ℝ;  h : ψ ∈ {ψ | (molecule 42 21 nuclei).IsState ψ}  ⊢ min ELow 0 ≤ (molecule 42 21 nuclei).energy ψ -/ exact lower hF ψ h
  refine ⟨le_csInf ?_ lb, upper hF _ fun ψ h => csInf_le ⟨_, lb⟩ ⟨ψ, h, rfl⟩⟩
  --> ⊢ ((molecule 42 21 nuclei).energy '' {ψ | (molecule 42 21 nuclei).IsState ψ}).Nonempty
  by_contra e
  --> e : ¬((molecule 42 21 nuclei).energy '' {ψ | (molecule 42 21 nuclei).IsState ψ}).Nonempty  ⊢ False
  linarith [upper hF (EUp + 1) fun ψ h => (e ⟨_, ψ, h, rfl⟩).elim]
end Sol
end

theorem main : Facts → Claim (-241.9566) ∧ ¬Claim (-232.1932) := fun hF =>
  ⟨(le_min hF.low (by norm_num)).trans (Sol.bounds hF).1, not_le.2 ((Sol.bounds hF).2.trans_lt hF.up)⟩
```
